# C₄H₁₀FNO in a magnetic field: bounds proved in Lean

## Problem

I want rigorous lower and upper bounds on the ground-state energy of the molecule C₄H₁₀FNO (SMILES CCC(CN)OF) in a magnetic field, in hartree. The field is uniform, along z, and of strength 0.21 in atomic units (one unit is 235,052 tesla). It acts on the electrons' motion and on their spins, with g = 2, and the energy is the lowest over all spin states. Otherwise the Hamiltonian is the nonrelativistic Coulomb one, with fixed point nuclei, and the energy includes their repulsion. The Lean file below gives their positions in bohr.

## Result

The exact value is between -429.3676 and -384.1389. The bounds differ by 11% of the size of the lower one.

## The claim in Lean 4

```lean
import Mathlib

open MeasureTheory

abbrev Space := EuclideanSpace ℝ (Fin 3)

/-- `N` quantum particles: their masses, their potential energy, and a condition on their wave function. -/
structure Particles (N : ℕ) where
  mass : Fin N → ℝ
  potential : (Fin N → Space) → ℝ
  Allowed : ((Fin N → Space) → ℝ) → Prop

def Particles.IsState {N : ℕ} (S : Particles N) (ψ : (Fin N → Space) → ℝ) : Prop :=
  ContDiff ℝ (⊤ : ℕ∞) ψ ∧ HasCompactSupport ψ ∧ S.Allowed ψ ∧ ∫ x, ψ x ^ 2 = 1

noncomputable def kinetic {N : ℕ} (mass : Fin N → ℝ) (ψ : (Fin N → Space) → ℝ)
    (x : Fin N → Space) : ℝ :=
  ∑ i, ∑ k, fderiv ℝ ψ x (Pi.single i (EuclideanSpace.single k 1)) ^ 2 / (2 * mass i)

noncomputable def Particles.energy {N : ℕ} (S : Particles N) (ψ : (Fin N → Space) → ℝ) : ℝ :=
  ∫ x, (kinetic S.mass ψ x + S.potential x * ψ x ^ 2)

noncomputable def Particles.groundEnergy {N : ℕ} (S : Particles N) : ℝ :=
  sInf (S.energy '' {ψ | S.IsState ψ})

/-- The Pauli principle for electrons, of which the first `up` have spin up and the rest spin down. -/
def Pauli {N : ℕ} (up : ℕ) (ψ : (Fin N → Space) → ℝ) : Prop :=
  ∀ i j : Fin N, i ≠ j → (i.val < up ↔ j.val < up) → ∀ x, ψ (x ∘ Equiv.swap i j) = -ψ x

/-- The Coulomb energy of electrons at `x`, among nuclei given as (charge, position). -/
noncomputable def coulomb {N : ℕ} (nuclei : List (ℝ × Space)) (x : Fin N → Space) : ℝ :=
  ∑ i, ((∑ j ∈ Finset.Iio i, 1 / ‖x i - x j‖) - (nuclei.map fun n => n.1 / ‖x i - n.2‖).sum)

/-- The Coulomb repulsion of the nuclei, with each pair counted once. -/
noncomputable def nuclearRepulsion : List (ℝ × Space) → ℝ
  | [] => 0
  | n :: rest => (rest.map fun m => n.1 * m.1 / ‖n.2 - m.2‖).sum + nuclearRepulsion rest

/-- `N` electrons, `up` of them with spin up, among fixed nuclei. -/
noncomputable def molecule (N up : ℕ) (nuclei : List (ℝ × Space)) : Particles N where
  mass _ := 1
  potential x := coulomb nuclei x + nuclearRepulsion nuclei
  Allowed := Pauli up

/-- The same particles, with a further condition on their wave function. -/
def Particles.restrict {N : ℕ} (S : Particles N) (P : ((Fin N → Space) → ℝ) → Prop) : Particles N :=
  { S with Allowed := fun ψ => S.Allowed ψ ∧ P ψ }

/-- The same particles, with `V` added to their potential energy. -/
def Particles.perturb {N : ℕ} (S : Particles N) (V : (Fin N → Space) → ℝ) : Particles N :=
  { S with potential := fun x => S.potential x + V x }

/-- The energy levels, by the min-max principle. They are counted from 0, with multiplicity. -/
noncomputable def Particles.level {N : ℕ} (S : Particles N) (k : ℕ) : ℝ :=
  sInf {E | ∃ ψ : Fin (k + 1) → (Fin N → Space) → ℝ, ∀ c : Fin (k + 1) → ℝ, ∑ a, c a ^ 2 = 1 →
    S.IsState (∑ a, c a • ψ a) ∧ S.energy (∑ a, c a • ψ a) ≤ E}

noncomputable def mean {N : ℕ} (f ψ : (Fin N → Space) → ℝ) : ℝ :=
  ∫ x, f x * ψ x ^ 2

/-- The value of `A` in the ground state, or its least value if there are several: the lower limit of
`A ψ` as the energy of `ψ` tends to the lowest. -/
noncomputable def Particles.groundValue {N : ℕ} (S : Particles N) (A : ((Fin N → Space) → ℝ) → ℝ) : ℝ :=
  sSup {a | ∃ ε > 0, ∀ ψ, S.IsState ψ → S.energy ψ ≤ S.groundEnergy + ε → a ≤ A ψ}

/-- The lowest energy of particles of charge -1 in a magnetic field with vector potential `A`, without
their spins' energy. The wave function is complex. -/
noncomputable def Particles.magneticEnergy {N : ℕ} (S : Particles N) (A : Space → Space) : ℝ :=
  sInf {E | ∃ ψ : (Fin N → Space) → ℂ, ContDiff ℝ (⊤ : ℕ∞) ψ ∧ HasCompactSupport ψ ∧
    S.Allowed (fun x => (ψ x).re) ∧ S.Allowed (fun x => (ψ x).im) ∧ (∫ x, ‖ψ x‖ ^ 2) = 1 ∧
    E = ∫ x, ((∑ i, ∑ k, ‖fderiv ℝ ψ x (Pi.single i (EuclideanSpace.single k 1)) +
      Complex.I * (A (x i) k : ℝ) * ψ x‖ ^ 2 / (2 * S.mass i)) + S.potential x * ‖ψ x‖ ^ 2)}

/-- The lowest energy in a uniform field `B` along z, if `up` of the `N` electrons have spin along it. -/
noncomputable def energyInField (B : ℝ) (N up : ℕ) (nuclei : List (ℝ × Space)) : ℝ :=
  (molecule N up nuclei).magneticEnergy (fun r => !₂[-B * r 1 / 2, B * r 0 / 2, 0]) +
    B * ((up : ℝ) - (N : ℝ) / 2)

noncomputable def nuclei : List (ℝ × Space) :=
  [(6, !₂[1.914, 4.133, -0.504]), (6, !₂[2.322, 1.528, 0.646]), (6, !₂[0.383, -0.403, -0.324]),
   (6, !₂[-2.263, -0.085, 0.829]), (7, !₂[-3.54, 2.096, -0.246]), (8, !₂[1.504, -2.689, 0.38]),
   (9, !₂[0.111, -4.798, -0.578]), (1, !₂[3.251, 5.463, 0.308]), (1, !₂[2.201, 4.079, -2.537]),
   (1, !₂[0.002, 4.775, -0.128]), (1, !₂[4.203, 0.824, 0.172]), (1, !₂[2.18, 1.622, 2.699]),
   (1, !₂[0.251, -0.269, -2.397]), (1, !₂[-2.082, 0.21, 2.866]), (1, !₂[-3.299, -1.87, 0.532]),
   (1, !₂[-3.857, 1.822, -2.118]), (1, !₂[-5.242, 2.338, 0.601])]

noncomputable def quantity : ℝ :=
  ⨅ up : Fin 59, energyInField 0.21 58 up.val nuclei

def Claim (bound : ℝ) : Prop :=
  bound ≤ quantity
```

## Numerical facts

These assertions were checked in ball arithmetic. The proof assumes them, as the proposition `Facts` about exact real numbers, with their definitions in the namespace `Numerics`. A body of `...` stands for an array in the certificate.

```python
bits = 64
@table(17)
def nq(i: Nat) -> Real:
    return 6 if i==0 else 6 if i==1 else 6 if i==2 else 6 if i==3 else 7 if i==4 else 8 if i==5 else 9 if i==6 else 1 if i==7 else 1 if i==8 else 1 if i==9 else 1 if i==10 else 1 if i==11 else 1 if i==12 else 1 if i==13 else 1 if i==14 else 1 if i==15 else 1
@table(17)
def nx(i: Nat) -> Real:
    return 1.914 if i==0 else 2.322 if i==1 else 0.383 if i==2 else -2.263 if i==3 else -3.54 if i==4 else 1.504 if i==5 else 0.111 if i==6 else 3.251 if i==7 else 2.201 if i==8 else 0.002 if i==9 else 4.203 if i==10 else 2.18 if i==11 else 0.251 if i==12 else -2.082 if i==13 else -3.299 if i==14 else -3.857 if i==15 else -5.242
@table(17)
def ny(i: Nat) -> Real:
    return 4.133 if i==0 else 1.528 if i==1 else -0.403 if i==2 else -0.085 if i==3 else 2.096 if i==4 else -2.689 if i==5 else -4.798 if i==6 else 5.463 if i==7 else 4.079 if i==8 else 4.775 if i==9 else 0.824 if i==10 else 1.622 if i==11 else -0.269 if i==12 else 0.21 if i==13 else -1.87 if i==14 else 1.822 if i==15 else 2.338
@table(17)
def nz(i: Nat) -> Real:
    return -0.504 if i==0 else 0.646 if i==1 else -0.324 if i==2 else 0.829 if i==3 else -0.246 if i==4 else 0.38 if i==5 else -0.578 if i==6 else 0.308 if i==7 else -2.537 if i==8 else -0.128 if i==9 else 0.172 if i==10 else 2.699 if i==11 else -2.397 if i==12 else 2.866 if i==13 else 0.532 if i==14 else -2.118 if i==15 else 0.601
def dd(x: Real, y: Real, z: Real, u: Real, v: Real, w: Real) -> Real:
    return (x-u)**2+(y-v)**2+(z-w)**2
p32 = pi*sqrt(pi)
tsp = 2/sqrt(pi)
hpi = pi/2
def vo(a: Real) -> Real:
    return pi/a*sqrt(pi/a)
def cl(v: Real, u: Real) -> Real:
    return tsp/sqrt(v)*boys(0,u/v) if u<0.000000000000123 else erf(sqrt(u/v))/sqrt(u)
def de(i: Nat, j: Nat) -> Real:
    return 1 if i==j else 0
def tw(i: Nat, j: Nat) -> Real:
    return 1 if i==j else 2
en = sum(sum(nq(i)*nq(i+j+1)/sqrt(dd(nx(i),ny(i),nz(i),nx(i+j+1),ny(i+j+1),nz(i+j+1))) for j in range(16-i)) for i in range(17))
def vn() -> Nat: ...
def vl(i: Nat) -> Real: ...
@table(vn())
def va(i: Nat) -> Real:
    return exp(vl(i))
def vt(i: Nat) -> Nat: ...
def vd(i: Nat) -> Real: ...
@table(vn())
def vc(i: Nat) -> Real:
    return abs(vd(i))
@table(vn())
def vx(i: Nat) -> Real:
    return nx(vt(i)%17)
@table(vn())
def vy(i: Nat) -> Real:
    return ny(vt(i)%17)
@table(vn())
def vz(i: Nat) -> Real:
    return nz(vt(i)%17)
def sn() -> Nat: ...
def sl(i: Nat) -> Real: ...
@table(sn())
def sa(i: Nat) -> Real:
    return exp(sl(i))
def st(i: Nat) -> Nat: ...
def sd(i: Nat) -> Real: ...
@table(sn())
def sc(i: Nat) -> Real:
    return abs(sd(i))
@table(sn())
def sx(i: Nat) -> Real:
    return nx(st(i)%17)
@table(sn())
def sy(i: Nat) -> Real:
    return ny(st(i)%17)
@table(sn())
def sz(i: Nat) -> Real:
    return nz(st(i)%17)
def tn() -> Nat: ...
def tl(i: Nat) -> Real: ...
@table(tn())
def ta(i: Nat) -> Real:
    return exp(tl(i))
def tt(i: Nat) -> Nat: ...
def td(i: Nat) -> Real: ...
@table(tn())
def tc(i: Nat) -> Real:
    return abs(td(i))
@table(tn())
def tx(i: Nat) -> Real:
    return nx(tt(i)%17)
@table(tn())
def ty(i: Nat) -> Real:
    return ny(tt(i)%17)
@table(tn())
def tz(i: Nat) -> Real:
    return nz(tt(i)%17)
def wn() -> Nat: ...
def wl(i: Nat) -> Real: ...
@table(wn())
def wa(i: Nat) -> Real:
    return exp(wl(i))
def wx(i: Nat) -> Real: ...
def wy(i: Nat) -> Real: ...
def wz(i: Nat) -> Real: ...
def bn() -> Nat: ...
def bl(i: Nat) -> Real: ...
@table(bn())
def ba(i: Nat) -> Real:
    return exp(bl(i))
def bx(i: Nat) -> Real: ...
def by(i: Nat) -> Real: ...
def bz(i: Nat) -> Real: ...
def gn() -> Nat: ...
def gl(i: Nat) -> Real: ...
@table(gn())
def gA(i: Nat) -> Real:
    return exp(gl(i))
def gx(i: Nat) -> Real: ...
def gy(i: Nat) -> Real: ...
def gz(i: Nat) -> Real: ...
def un() -> Nat: ...
def ul(i: Nat) -> Real: ...
@table(un())
def ua(i: Nat) -> Real:
    return exp(ul(i))
def ux(i: Nat) -> Real: ...
def uy(i: Nat) -> Real: ...
def uz(i: Nat) -> Real: ...
# Radial bounds
def k0() -> Real: ...
def rho() -> Real: ...
def th() -> Real: ...
def e1() -> Real: ...
def t1() -> Real: ...
def e2() -> Real: ...
def qD(a: Nat, i: Nat) -> Real: ...
def qv(a: Nat, i: Nat) -> Real: ...
def dl(a: Nat, i: Nat) -> Real: ...
def rd(a: Nat, i: Nat) -> Real: ...
def rn() -> Nat: ...
def qn() -> Nat: ...
@table(5)
def bb(j: Nat) -> Real:
    return 1/(6+real(j))
def pp(j: Nat) -> Real:
    return (1.00125 if j==0 else 6.0 if j==2 else 1.0 if j==4 else -4.0)*(bb(j)*sqrt(bb(j)))
pS = sum(pp(j) for j in range(5))
@table(5)
def cc(j: Nat) -> Real:
    return pp(j)/pS
ks = sum(sum(cc(i)*cc(j)*(tsp/sqrt(bb(i)+bb(j))) for j in range(5)) for i in range(5))/2
@table(17,qn())
def qq(a: Nat, i: Nat) -> Real:
    return abs(qD(a,i))
@table(17,qn())
def qw(a: Nat, i: Nat) -> Real:
    return exp(qv(a,i))
def rr(a: Nat, i: Nat) -> Real:
    return exp(rd(a,i//32)+(rd(a,i//32+1)-rd(a,i//32))*(i%32)/32)
def rv(a: Nat, u: Real) -> Real:
    return sum((vc(i)*exp(-va(i)*u) if vt(i)%17==a else 0) for i in range(vn()))+sum((sc(i)*exp(-sa(i)*u) if st(i)%17==a else 0) for i in range(sn()))+sum((tc(i)*exp(-ta(i)*u) if tt(i)%17==a else 0) for i in range(tn()))
def rl(a: Nat, i: Nat) -> Real:
    r=rr(a,i)
    d=abs(dl(a,i//8))
    l=1/(k0()+d)**2
    return sum((0 if qq(a,k)==0 else qq(a,k)*(1-sum(cc(j)*erf(r/sqrt(qw(a,k)+l*bb(j))) for j in range(5)))) for k in range(qn()))/r+ks*d
assert 0<pS and 0<k0()
assert all(nq(a)<=sum(qq(a,k) for k in range(qn())) and sum(qq(a,k) for k in range(qn()))*rr(a,0)<=0.000001 and all(rl(a,i)<=0.000021+(0 if i==rn() else rv(a,rr(a,i+1)**2)+0.000001/rr(a,i+1)**2) for i in range(rn()+1)) for a in range(17))
e0 = en-58*(ks*k0()+17*0.000021)-sum(sum(sum(sum(qq(a,i)*qq(b,j)*cl(qw(a,i)+qw(b,j),dd(nx(a),ny(a),nz(a),nx(b),ny(b),nz(b))) for j in range(qn())) for b in range(17)) for i in range(qn())) for a in range(17))/2
# Covering by Gaussians
def gs(i: Nat) -> Real: ...
cn = gn()+vn()+sn()
@table(cn)
def ca(i: Nat) -> Real:
    return gA(i) if i<gn() else va(i-gn()) if i<gn()+vn() else sa(i-(gn()+vn()))
@table(cn)
def cx(i: Nat) -> Real:
    return gx(i) if i<gn() else vx(i-gn()) if i<gn()+vn() else sx(i-(gn()+vn()))
@table(cn)
def cy(i: Nat) -> Real:
    return gy(i) if i<gn() else vy(i-gn()) if i<gn()+vn() else sy(i-(gn()+vn()))
@table(cn)
def cz(i: Nat) -> Real:
    return gz(i) if i<gn() else vz(i-gn()) if i<gn()+vn() else sz(i-(gn()+vn()))
@table(2,cn)
def cf(m: Nat, i: Nat) -> Real:
    return (gs(i)**2*vo(gA(i))/gA(i)*(1+0.15/gA(i)+(1+gA(i)/0.15)*0.011025/(gA(i)*gA(i))) if m==0 else -(gs(i)**2*vo(gA(i))/gA(i)*(gA(i)-(1+gA(i)/0.15)*0.011025/gA(i)))) if i<gn() else 0 if m==0 else vc(i-gn()) if i<gn()+vn() else 2*sc(i-(gn()+vn()))
def li(i: Nat) -> Nat: ...
def lo(m: Nat, i: Nat, j: Nat, k: Nat) -> Nat: ...
def ln(m: Nat, i: Nat, j: Nat, k: Nat) -> Nat: ...
def ix(i: Nat) -> Nat:
    return li(i)%cn
def low(i: Nat, x: Real, y: Real, z: Real, h: Real) -> Real:
    return max(abs(x-cx(i))-h,0)**2+max(abs(y-cy(i))-h,0)**2+max(abs(z-cz(i))-h,0)**2
def top(c: Real, e: Real, i: Nat, x: Real, y: Real, z: Real, h: Real) -> Real:
    u=dd(x,y,z,cx(i),cy(i),cz(i))
    l=low(i,x,y,z,h)
    r=u+h*(2*(abs(x-cx(i))+abs(y-cy(i))+abs(z-cz(i)))+3*h)
    return max(c*exp(-ca(i)*l)+e*(l-u),c*exp(-ca(i)*r)+e*(r-u))
def cell(m: Nat, o: Nat, n: Nat, x: Real, y: Real, z: Real, h: Real) -> Real:
    @table(n)
    def e(j: Nat) -> Real:
        return cf(m,ix(o+j))*ca(ix(o+j))*exp(-ca(ix(o+j))*dd(x,y,z,cx(ix(o+j)),cy(ix(o+j)),cz(ix(o+j))))
    return sum((e(j)/ca(ix(o+j)) if cf(m,ix(o+j))<0 else top(cf(m,ix(o+j)),e(j),ix(o+j),x,y,z,h)) for j in range(n))+2*h*(abs(sum(e(j)*(x-cx(ix(o+j))) for j in range(n)))+abs(sum(e(j)*(y-cy(ix(o+j))) for j in range(n)))+abs(sum(e(j)*(z-cz(ix(o+j))) for j in range(n))))+3*h**2*max(-sum(e(j) for j in range(n)),0)
def ok(d: Nat, m: Nat, o: Nat, n: Nat, b: Real, x: Real, y: Real, z: Real, h: Real) -> Nat:
    return 0 if d==0 else 1 if cell(m,o,n,x,y,z,h)<b else prod(ok(d-1,m,o,n,b,x-h/2+i*h,y-h/2+j*h,z-h/2+k*h,h/2) for i in range(2) for j in range(2) for k in range(2))
def blk(m: Nat, o: Nat, n: Nat, b: Real, x: Real, y: Real, z: Real) -> Nat:
    return ok(30,m,o,n,b-sum(max((1-real(sum((1 if ix(o+j)==i else 0) for j in range(n))))*cf(m,i),0)*exp(-ca(i)*low(i,x,y,z,0.5)) for i in range(cn)),x,y,z,0.5)
def lim(m: Nat) -> Real:
    return th() if m==0 else e1()
assert all(sum(max(cf(m,i),0)*exp(-ca(i)*max(12-max(abs(cx(i)),max(abs(cy(i)),abs(cz(i)))),0)**2) for i in range(cn))<=lim(m) and all(blk(m,lo(m,i//24,i%24,k),ln(m,i//24,i%24,k),lim(m),i//24-11.5,i%24-11.5,k-11.5)!=0 for i in range(576) for k in range(24)) for m in range(2))
# Square of the potential
def tg(i: Nat, j: Nat) -> Nat: ...
def dom(i: Nat, j: Nat, t: Nat) -> Real:
    p=va(i)+va(j)
    return vc(i)*vc(j)*exp(-(va(i)*va(j)/p)*dd(vx(i),vy(i),vz(i),vx(j),vy(j),vz(j)))*exp(p*wa(t)/(p-wa(t))*dd((va(i)*vx(i)+va(j)*vx(j))/p,(va(i)*vy(i)+va(j)*vy(j))/p,(va(i)*vz(i)+va(j)*vz(j))/p,wx(t),wy(t),wz(t)))
assert all(tg(i,j)<wn() and wa(tg(i,j))<va(i)+va(j) for i in range(vn()) for j in range(vn()))
@table(wn())
def wc(t: Nat) -> Real:
    return sum(sum((dom(i,j,t) if tg(i,j)==t else 0) for j in range(vn())) for i in range(vn()))
# Integrals
def RR(a: Real, b: Real, u: Real, v: Real, U: Real, V: Real, d: Real, z: Real) -> Real:
    q=1/(a+b)
    m=a*b
    k=0.00275625*d
    w=q*q
    A=a*a
    B=b*b
    f=0.0055125-A-A
    g=0.0055125-B-B
    r=q-k*w
    D=d*w
    Z=(z+z)*w
    return p32*q*sqrt(q)*exp(-(m*(d+z)+k)*q)*((u+v*(a+a+a+f*(B*D+r)-A*(B*Z+q)))*(U+V*(b+b+b+g*(A*D+r)-B*(A*Z+q)))+v*V*q*(f*g*(2*(r-m*D)-q)+2*A*B*(q-2*m*Z)))
def dp(x: Real, y: Real, u: Real, v: Real) -> Real:
    return (x-u)**2+(y-v)**2
def ph(x: Real, y: Real, u: Real, v: Real, s: Nat) -> Real:
    return cos(0.105*(x*v-y*u)+s*hpi)
@table(bn(),bn(),2)
def cS(i: Nat, j: Nat, s: Nat) -> Real:
    return RR(ba(i),ba(j),1,0,1,0,dp(bx(i),by(i),bx(j),by(j)),(bz(i)-bz(j))**2)*ph(bx(i),by(i),bx(j),by(j),s)
def eS(i: Nat, j: Nat) -> Real:
    return cS(i//2,j//2,0) if i%2==j%2 else cS(i//2,j//2,1) if i%2==0 else -cS(i//2,j//2,1)
@table(bn(),bn(),2)
def cT(i: Nat, j: Nat, s: Nat) -> Real:
    return RR(ba(i),ba(j),1,0,0,1,dp(bx(i),by(i),bx(j),by(j)),(bz(i)-bz(j))**2)*ph(bx(i),by(i),bx(j),by(j),s)
def eT(i: Nat, j: Nat) -> Real:
    return cT(i//2,j//2,0) if i%2==j%2 else cT(i//2,j//2,1) if i%2==0 else -cT(i//2,j//2,1)
@table(bn(),bn(),2)
def cU(i: Nat, j: Nat, s: Nat) -> Real:
    return RR(ba(i),ba(j),0,1,0,1,dp(bx(i),by(i),bx(j),by(j)),(bz(i)-bz(j))**2)*ph(bx(i),by(i),bx(j),by(j),s)
def eU(i: Nat, j: Nat) -> Real:
    return cU(i//2,j//2,0) if i%2==j%2 else cU(i//2,j//2,1) if i%2==0 else -cU(i//2,j//2,1)
@table(bn(),gn(),2)
def cG(i: Nat, j: Nat, s: Nat) -> Real:
    return RR(ba(i),gA(j),1,0,gs(j),0,dp(bx(i),by(i),gx(j),gy(j)),(bz(i)-gz(j))**2)*ph(bx(i),by(i),gx(j),gy(j),s)
def eG(i: Nat, j: Nat) -> Real:
    return cG(i//2,j//2,0) if i%2==j%2 else cG(i//2,j//2,1) if i%2==0 else -cG(i//2,j//2,1)
def yn(i: Nat) -> Nat: ...
def yl(i: Nat, j: Nat) -> Real: ...
def yc(i: Nat, j: Nat) -> Real: ...
def ym() -> Nat: ...
@table(gn(),ym())
def ya(i: Nat, j: Nat) -> Real:
    return exp(yl(i,j))
au = -0.105*t1()
bu = 1+au/e2()
bv = t1()/e2()
@table(gn(),gn())
def yy(i: Nat, j: Nat) -> Real:
    d=dp(gx(i),gy(i),gx(j),gy(j))
    z=(gz(i)-gz(j))**2
    return sum(yc(i,k)*sum(yc(j,l)*RR(ya(i,k),ya(j,l),au,t1(),bu,bv,d,z) for l in range(yn(j))) for k in range(yn(i))) if j<=i else 0
@table(gn(),gn())
def yg(i: Nat, j: Nat) -> Real:
    d=dp(gx(i),gy(i),gx(j),gy(j))
    z=(gz(i)-gz(j))**2
    return (yy(i,j) if j<=i else yy(j,i))+(RR(gA(i),gA(j),gs(i),0,gs(j),0,d,z)-2*sum(yc(j,l)*RR(gA(i),ya(j,l),gs(i),0,au,t1(),d,z) for l in range(yn(j))))/e2()
def cY(i: Nat, j: Nat, s: Nat) -> Real:
    return yg(i,j)*ph(gx(i),gy(i),gx(j),gy(j),s)
def eY(i: Nat, j: Nat) -> Real:
    return cY(i//2,j//2,0) if i%2==j%2 else cY(i//2,j//2,1) if i%2==0 else -cY(i//2,j//2,1)
nb = 2*bn()
ng = 2*gn()
tau = 0.999864
e3 = e2()-0.105*t1()
def mb() -> Nat: ...
def mc() -> Nat: ...
def CU(i: Nat, j: Nat) -> Real: ...
def CW(i: Nat, j: Nat) -> Real: ...
def CB(i: Nat, j: Nat) -> Real: ...
@table(nb,nb)
def mQ(i: Nat, j: Nat) -> Real:
    return t1()*eT(j,i)+e3*eS(i,j)
@table(mc(),nb)
def hQ(k: Nat, j: Nat) -> Real:
    return sum(CW(k,i)*mQ(i,j) for i in range(nb))
@table(mc(),mc())
def oQ(k: Nat, l: Nat) -> Real:
    return sum(CW(l,j)*hQ(k,j) for j in range(nb))
@table(mc(),mb())
def oX(k: Nat, l: Nat) -> Real:
    return sum(CU(l,j)*hQ(k,j) for j in range(nb))
@table(mc(),ng)
def BX(k: Nat, j: Nat) -> Real:
    return 2*sum(CW(k,i)*eG(i,j) for i in range(nb))-CB(k,j)-sum(CB(l,j)*oQ(l,k) for l in range(mc()))
assert 0<=t1() and 0<e2() and e1()+rho()+e3<=0 and th()+t1()+2*sum(tc(i)*(3/ta(i)) for i in range(tn()))<=tau
assert psd(ng,lambda i,j:de(i,j)-eY(i,j)+sum(CB(k,i)*BX(k,j) for k in range(mc())))
def J0(p: Real, e: Real, f: Real, h: Real) -> Real:
    q=1/p
    return q*sqrt(q)*exp(e*q)*cos(f*q+h)
def J1(p: Real, e: Real, f: Real, h: Real, b: Real, x: Real, y: Real, z: Real, k: Real, g: Real) -> Real:
    q=1/p
    w=q*q
    B=2*b*b
    m=0.0055125-B
    r=f*q+h
    return q*sqrt(q)*exp(e*q)*((3*b+m*((x*x+y*y-k)*w+q)-B*(z*z*w+q/2))*cos(r)-m*(f*q-g)*q*sin(r))
@table(bn(),vn())
def vD(i: Nat, t: Nat) -> Real:
    return ba(i)*va(t)*dd(bx(i),by(i),bz(i),vx(t),vy(t),vz(t))
@table(bn(),vn())
def vK(i: Nat, t: Nat) -> Real:
    return va(t)*0.105*(by(i)*vx(t)-bx(i)*vy(t))
@table(bn(),bn(),2)
def tv0(i: Nat, j: Nat, s: Nat) -> Real:
    p=ba(i)+ba(j)
    k=0.00275625*dp(bx(i),by(i),bx(j),by(j))
    e=-(ba(i)*ba(j)*dd(bx(i),by(i),bz(i),bx(j),by(j),bz(j))+k)
    g=0.105*(bx(i)*by(j)-by(i)*bx(j))
    f=p*g
    h=s*hpi
    return p32*sum(vc(t)*J0(p+va(t),e-vD(i,t)-vD(j,t),f+vK(j,t)-vK(i,t),h) for t in range(vn())) if j<=i else 0
def cv0(i: Nat, j: Nat, s: Nat) -> Real:
    return tv0(i,j,s) if j<=i else tv0(j,i,0) if s==0 else -tv0(j,i,1)
def ev0(i: Nat, j: Nat) -> Real:
    return cv0(i//2,j//2,0) if i%2==j%2 else cv0(i//2,j//2,1) if i%2==0 else -cv0(i//2,j//2,1)
@table(bn(),bn(),2)
def cZ(i: Nat, j: Nat, s: Nat) -> Real:
    p=ba(i)+ba(j)
    k=0.00275625*dp(bx(i),by(i),bx(j),by(j))
    e=-(ba(i)*ba(j)*dd(bx(i),by(i),bz(i),bx(j),by(j),bz(j))+k)
    g=0.105*(bx(i)*by(j)-by(i)*bx(j))
    f=p*g
    h=s*hpi
    x=ba(i)*(bx(i)-bx(j))
    y=ba(i)*(by(i)-by(j))
    z=ba(i)*(bz(i)-bz(j))
    return p32*sum(vc(t)*J1(p+va(t),e-vD(i,t)-vD(j,t),f+vK(j,t)-vK(i,t),h,ba(j),x+va(t)*(vx(t)-bx(j)),y+va(t)*(vy(t)-by(j)),z+va(t)*(vz(t)-bz(j)),k,g) for t in range(vn()))
def eZ(i: Nat, j: Nat) -> Real:
    return cZ(i//2,j//2,0) if i%2==j%2 else cZ(i//2,j//2,1) if i%2==0 else -cZ(i//2,j//2,1)
@table(bn(),sn())
def sD(i: Nat, t: Nat) -> Real:
    return ba(i)*sa(t)*dd(bx(i),by(i),bz(i),sx(t),sy(t),sz(t))
@table(bn(),sn())
def sK(i: Nat, t: Nat) -> Real:
    return sa(t)*0.105*(by(i)*sx(t)-bx(i)*sy(t))
@table(bn(),bn(),2)
def ts0(i: Nat, j: Nat, s: Nat) -> Real:
    p=ba(i)+ba(j)
    k=0.00275625*dp(bx(i),by(i),bx(j),by(j))
    e=-(ba(i)*ba(j)*dd(bx(i),by(i),bz(i),bx(j),by(j),bz(j))+k)
    g=0.105*(bx(i)*by(j)-by(i)*bx(j))
    f=p*g
    h=s*hpi
    return p32*sum(sc(t)*J0(p+sa(t),e-sD(i,t)-sD(j,t),f+sK(j,t)-sK(i,t),h) for t in range(sn())) if j<=i else 0
def cs0(i: Nat, j: Nat, s: Nat) -> Real:
    return ts0(i,j,s) if j<=i else ts0(j,i,0) if s==0 else -ts0(j,i,1)
def es0(i: Nat, j: Nat) -> Real:
    return cs0(i//2,j//2,0) if i%2==j%2 else cs0(i//2,j//2,1) if i%2==0 else -cs0(i//2,j//2,1)
@table(bn(),tn())
def tD(i: Nat, t: Nat) -> Real:
    return ba(i)*ta(t)*dd(bx(i),by(i),bz(i),tx(t),ty(t),tz(t))
@table(bn(),tn())
def tK(i: Nat, t: Nat) -> Real:
    return ta(t)*0.105*(by(i)*tx(t)-bx(i)*ty(t))
@table(bn(),bn(),2)
def tt0(i: Nat, j: Nat, s: Nat) -> Real:
    p=ba(i)+ba(j)
    k=0.00275625*dp(bx(i),by(i),bx(j),by(j))
    e=-(ba(i)*ba(j)*dd(bx(i),by(i),bz(i),bx(j),by(j),bz(j))+k)
    g=0.105*(bx(i)*by(j)-by(i)*bx(j))
    f=p*g
    h=s*hpi
    return p32*sum(tc(t)*J0(p+ta(t),e-tD(i,t)-tD(j,t),f+tK(j,t)-tK(i,t),h) for t in range(tn())) if j<=i else 0
def ct0(i: Nat, j: Nat, s: Nat) -> Real:
    return tt0(i,j,s) if j<=i else tt0(j,i,0) if s==0 else -tt0(j,i,1)
def et0(i: Nat, j: Nat) -> Real:
    return ct0(i//2,j//2,0) if i%2==j%2 else ct0(i//2,j//2,1) if i%2==0 else -ct0(i//2,j//2,1)
@table(bn(),wn())
def wD(i: Nat, t: Nat) -> Real:
    return ba(i)*wa(t)*dd(bx(i),by(i),bz(i),wx(t),wy(t),wz(t))
@table(bn(),wn())
def wK(i: Nat, t: Nat) -> Real:
    return wa(t)*0.105*(by(i)*wx(t)-bx(i)*wy(t))
@table(bn(),bn(),2)
def tw0(i: Nat, j: Nat, s: Nat) -> Real:
    p=ba(i)+ba(j)
    k=0.00275625*dp(bx(i),by(i),bx(j),by(j))
    e=-(ba(i)*ba(j)*dd(bx(i),by(i),bz(i),bx(j),by(j),bz(j))+k)
    g=0.105*(bx(i)*by(j)-by(i)*bx(j))
    f=p*g
    h=s*hpi
    return p32*sum(wc(t)*J0(p+wa(t),e-wD(i,t)-wD(j,t),f+wK(j,t)-wK(i,t),h) for t in range(wn())) if j<=i else 0
def cw0(i: Nat, j: Nat, s: Nat) -> Real:
    return tw0(i,j,s) if j<=i else tw0(j,i,0) if s==0 else -tw0(j,i,1)
def ew0(i: Nat, j: Nat) -> Real:
    return cw0(i//2,j//2,0) if i%2==j%2 else cw0(i//2,j//2,1) if i%2==0 else -cw0(i//2,j//2,1)
def eh(i: Nat, j: Nat) -> Real:
    return tau*eT(i,j)-ev0(i,j)-rho()*eS(i,j)
def et(i: Nat, j: Nat) -> Real:
    return tau*eU(i,j)-eZ(j,i)-rho()*eT(j,i)
@table(nb,nb)
def mA(i: Nat, j: Nat) -> Real:
    return eh(i,j)+2*(es0(i,j)+et0(i,j))
@table(mb(),nb)
def hA(k: Nat, j: Nat) -> Real:
    return sum(CU(k,i)*mA(i,j) for i in range(nb))
@table(mb(),mb())
def oA(k: Nat, l: Nat) -> Real:
    return sum(CU(l,j)*hA(k,j) for j in range(nb))
@table(nb,nb)
def mH(i: Nat, j: Nat) -> Real:
    return tau*et(i,j)-rho()*eh(i,j)-tau*eZ(i,j)+rho()*ev0(i,j)+ew0(i,j)
@table(mb(),nb)
def hH(k: Nat, j: Nat) -> Real:
    return sum(CU(k,i)*mH(i,j) for i in range(nb))
@table(mb(),mb())
def oH(k: Nat, l: Nat) -> Real:
    return sum(CU(l,j)*hH(k,j) for j in range(nb))
@table(nb,nb)
def mC(i: Nat, j: Nat) -> Real:
    return t1()*et(i,j)+e3*eh(i,j)
@table(mc(),nb)
def hC(k: Nat, j: Nat) -> Real:
    return sum(CW(k,i)*mC(i,j) for i in range(nb))
@table(mc(),mb())
def oC(k: Nat, l: Nat) -> Real:
    return sum(CU(l,j)*hC(k,j) for j in range(nb))
@table(nb,nb)
def mD(i: Nat, j: Nat) -> Real:
    return t1()*(t1()*eU(i,j)+e3*eT(i,j))+e3*mQ(i,j)
@table(mc(),nb)
def hD(k: Nat, j: Nat) -> Real:
    return sum(CW(k,i)*mD(i,j) for i in range(nb))
@table(mc(),mc())
def oD(k: Nat, l: Nat) -> Real:
    return sum(CW(l,j)*hD(k,j) for j in range(nb))
assert psd(mb(),lambda i,j:de(i,j)-oA(i,j)-sum(oX(k,i)*oX(k,j) for k in range(mc())))
mm = mb()+mc()
def KK(i: Nat, j: Nat) -> Real: ...
def ZZ(s: Nat, i: Nat, j: Nat) -> Real: ...
@table(mm,mm)
def Gm(i: Nat, j: Nat) -> Real:
    return (oH(i,j) if j<mb() else oC(j-mb(),i)) if i<mb() else (oC(i-mb(),j) if j<mb() else oD(i-mb(),j-mb()))
@table(mb(),mm)
def EM(k: Nat, i: Nat) -> Real:
    return de(k,i) if i<mb() else oX(i-mb(),k)
@table(mm,mm)
def DM(i: Nat, j: Nat) -> Real:
    return sum(EM(k,i)*EM(k,j) for k in range(mb()))-sum(de(mb()+k,i)*de(mb()+k,j) for k in range(mc()))
@table(mm,mm)
def GK(k: Nat, j: Nat) -> Real:
    return sum(KK(l,j)*Gm(k,l) for l in range(mm))
assert all(psd(mm,lambda i,j:DM(i,j)+sum(ZZ(s,k,i)*ZZ(s,k,j) for k in range(mm))+s*0.21*(2*KK(i,j)-sum(KK(k,i)*GK(k,j) for k in range(mm)))) for s in range(2))
def cost(s: Nat) -> Real:
    return sum(sum(sum(ZZ(s,k,i)*Gm(i,j)*ZZ(s,k,j) for j in range(mm)) for i in range(mm)) for k in range(mm))/2
lowerN = e0+58*rho()-cost(1)-cost(0)-6.09
# Upper bound
def ud(a: Nat, i: Nat) -> Real: ...
def gz2() -> Nat: ...
def ld(m: Nat) -> Real: ...
def lw(m: Nat) -> Real: ...
def lx(m: Nat) -> Real: ...
def ly(m: Nat) -> Real: ...
def lz(m: Nat) -> Real: ...
@table(gz2()+1)
def la(m: Nat) -> Real:
    return 0 if m==0 else abs(ld(m))
@table(gz2()+1)
def lg(m: Nat) -> Real:
    return -2*la(m)*lw(m)
@table(un(),un())
def Px(i: Nat, j: Nat) -> Real:
    return (ua(i)*ux(i)+ua(j)*ux(j))/(ua(i)+ua(j))
@table(un(),un())
def Py(i: Nat, j: Nat) -> Real:
    return (ua(i)*uy(i)+ua(j)*uy(j))/(ua(i)+ua(j))
@table(un(),un())
def Pz(i: Nat, j: Nat) -> Real:
    return (ua(i)*uz(i)+ua(j)*uz(j))/(ua(i)+ua(j))
@table(un(),un())
def Pv(i: Nat, j: Nat) -> Real:
    return 1/(ua(i)+ua(j))
@table(un(),un())
def Pe(i: Nat, j: Nat) -> Real:
    return exp(-(ua(i)*ua(j)/(ua(i)+ua(j)))*dd(ux(i),uy(i),uz(i),ux(j),uy(j),uz(j)))
@table(un(),un())
def SP(i: Nat, j: Nat) -> Real:
    return Pe(i,j)*vo(ua(i)+ua(j))
@table(29,29)
def OO(a: Nat, b: Nat) -> Real:
    return sum(sum(ud(a,i)*ud(b,j)*SP(i,j) for j in range(un())) for i in range(un()))
@table(29,29)
def LL(k: Nat, i: Nat) -> Real:
    return de(k,i)-sum(sum(sum(de(k,a)*LL(j,b)*OO(a,b) for b in range(29)) for a in range(29))/sum(sum(LL(j,a)*LL(j,b)*OO(a,b) for b in range(29)) for a in range(29))*LL(j,i) for j in range(k))
@table(29)
def NN(j: Nat) -> Real:
    return sum(sum(LL(j,a)*LL(j,b)*OO(a,b) for b in range(29)) for a in range(29))
assert all(0<NN(j) for j in range(29))
@table(29,un())
def CO(a: Nat, i: Nat) -> Real:
    return sum(LL(a,m)*ud(m,i) for m in range(29))/sqrt(NN(a))
@table(un(),un())
def DD(i: Nat, j: Nat) -> Real:
    return sum(CO(a,i)*CO(a,j) for a in range(29))
def L1(m: Nat, x: Real, y: Real) -> Real:
    return de(m,0)*(-0.105*y)+lg(m)*(x-lx(m))
def L2(m: Nat, x: Real, y: Real) -> Real:
    return de(m,0)*(0.105*x)+lg(m)*(y-ly(m))
def G2(m: Nat, n: Nat, p: Real, x: Real, y: Real, z: Real) -> Real:
    q=p+la(n)
    X=(p*x+la(n)*lx(n))/q
    Y=(p*y+la(n)*ly(n))/q
    Z=(p*z+la(n)*lz(n))/q
    return exp(-(p*la(n)/q)*dd(x,y,z,lx(n),ly(n),lz(n)))*(vo(q)*(L1(m,X,Y)*L1(n,X,Y)+L2(m,X,Y)*L2(n,X,Y)+lg(m)*lg(n)*(Z-lz(m))*(Z-lz(n))+(1.5*lg(m)*lg(n)+0.011025*de(m,0)*de(n,0))/q))
def G1(m: Nat, p: Real, x: Real, y: Real, z: Real) -> Real:
    q=p+la(m)
    X=(p*x+la(m)*lx(m))/q
    Y=(p*y+la(m)*ly(m))/q
    Z=(p*z+la(m)*lz(m))/q
    return exp(-(p*la(m)/q)*dd(x,y,z,lx(m),ly(m),lz(m)))*sum(G2(m,n,q,X,Y,Z) for n in range(gz2()+1))
def hv(i: Nat, j: Nat) -> Real:
    return Pe(i,j)/2*sum(G1(m,ua(i)+ua(j),Px(i,j),Py(i,j),Pz(i,j)) for m in range(gz2()+1))-sum(nq(a)*(SP(i,j)*cl(Pv(i,j),dd(Px(i,j),Py(i,j),Pz(i,j),nx(a),ny(a),nz(a)))) for a in range(17))
def hk(i: Nat, j: Nat) -> Real:
    return 2*ua(i)*ua(j)*SP(i,j)*((Px(i,j)-ux(i))*(Px(i,j)-ux(j))+(Py(i,j)-uy(i))*(Py(i,j)-uy(j))+(Pz(i,j)-uz(i))*(Pz(i,j)-uz(j))+1.5*Pv(i,j))
@table(un(),un())
def PW(i: Nat, j: Nat) -> Real:
    return tw(i,j)*SP(i,j)
@table(un(),un())
def D2(i: Nat, j: Nat) -> Real:
    return 2*DD(i,j)
@table(un(),un())
def DH(i: Nat, j: Nat) -> Real:
    return DD(i,j)/2
def er(i: Nat, j: Nat, k: Nat, l: Nat) -> Real:
    c=PW(i,j)*PW(k,l)*(D2(i,j)*DD(k,l)-DH(i,l)*DD(j,k)-DH(i,k)*DD(j,l))
    v=Pv(i,j)+Pv(k,l)
    return 0.0000000002 if c*c<0.00000000000000000001*v else c*cl(v,dd(Px(i,j),Py(i,j),Pz(i,j),Px(k,l),Py(k,l),Pz(k,l)))
upper = en+2*sum(sum(tw(i,j)*(DD(i,j)*(hk(i,j)+hv(i,j))) for j in range(i+1)) for i in range(un()))+sum(sum(tw(i,k)*sum(sum(er(i,j,k,l) for l in range(k+1)) for j in range(i+1)) for k in range(i+1)) for i in range(un()))
assert -429.3676<=show(lowerN) and show(upper)<-384.1389 and lowerN<=-7
```

The certificate's arrays, by value or by size: k0 = 0.8242404073527126; rho = -0.05; th = 0.56925; e1 = 0.039999999999; t1 = 0.39174770393243824; e2 = 0.051133508912906016; tg: 144 × 144; gs: 1239; ud: 29 × 214; gz2 = 40; lw: 41; ld: 41; qn = 10; qv: 17 × 10; lx: 41; ly: 41; lz: 41; vn = 144; vl: 144; vd: 144; vt: 144; sn = 95; sl: 95; sd: 95; st: 95; tn = 68; tl: 68; td: 68; tt: 68; wn = 2327; wl: 2327; wx: 2327; wy: 2327; wz: 2327; bn = 532; bl: 532; bx: 532; by: 532; bz: 532; gn = 1239; gl: 1239; gx: 1239; gy: 1239; gz: 1239; un = 214; ul: 214; ux: 214; uy: 214; uz: 214; qD: 17 × 10; rd: 17 × 3002; dl: 17 × 12001; rn = 96000; yn: 1239; ym = 34; yl: 1239 × 34; yc: 1239 × 34; mb = 208; mc = 144; CU: 208 × 1064; CW: 144 × 1064; CB: 144 × 2478; KK: 352 × 352; ZZ: 2 × 352 × 352; li: 77745; lo: 2 × 24 × 24 × 24; ln: 2 × 24 × 24 × 24.

The calls to `show` printed:

```text
[-429.3675206061054586414993 +/- 1.74e-7]
[-384.1391100002215151232310 +/- 8.92e-5]
```

## Proof

Comments that start with `-->` or `/->` are Lean's own output: what is new in the first goal and its hypotheses before the next tactic, apart from very long entries. In them, … is a subterm that hasn't changed since that goal or hypothesis was last shown.

```lean
open Finset
set_option maxHeartbeats 1000000
noncomputable section
section
variable {K : Type} [RCLike K]
@[fun_prop] def Tame (f : Space → K) : Prop := Continuous f ∧ ∃ (C : ℝ) (n : ℕ), ∀ x, ‖f x‖ ≤ C*(1+‖x‖)^n
def Dec (f : Space → K) : Prop := Continuous f ∧ ∀ n : ℕ, ∃ C : ℝ, ∀ x, ‖f x‖*(1+‖x‖)^n ≤ C
variable {f g : Space → K}
@[fun_prop] lemma Tame.const (c : K) : Tame fun _ => c := ⟨continuous_const,‖c‖,0,by simp⟩
@[fun_prop] lemma Tame.mul (h : Tame f) (k : Tame g) : Tame fun x => f x*g x := …  -- left out, as it's much like another proof
@[fun_prop] lemma Tame.add (h : Tame f) (k : Tame g) : Tame fun x => f x+g x := by
  obtain ⟨a,C,n,h⟩ := h; obtain ⟨b,D,m,k⟩ := k
  --> a : Continuous f;  C : ℝ;  n : ℕ;  h : ∀ (x : Space), ‖f x‖ ≤ C * (1 + ‖x‖) ^ n;  b : Continuous g
  --> D : ℝ;  m : ℕ;  k : ∀ (x : Space), ‖g x‖ ≤ D * (1 + ‖x‖) ^ m
  refine ⟨a.add b,|C|+|D|,n+m,fun x => (norm_add_le_of_le (h x) (k x)).trans ?_⟩
  --> x : Space  ⊢ C * (1 + ‖x‖) ^ n + D * (1 + ‖x‖) ^ m ≤ (|C| + |D|) * (1 + ‖x‖) ^ (n + m)
  rw [add_mul]; /-> ⊢ C * (1 + ‖x‖) ^ n + D * (1 + ‖x‖) ^ m ≤ |C| * (1 + ‖x‖) ^ (n + m) + |D| * (1 + ‖x‖) ^ (n + m) -/ gcongr <;> simp [le_abs_self]
@[fun_prop] lemma Tame.neg (h : Tame f) : Tame fun x => -f x := by simpa using (Tame.const (-1)).mul h
@[fun_prop] lemma Tame.sub (h : Tame f) (k : Tame g) : Tame fun x => f x-g x := by simpa [sub_eq_add_neg] using h.add k.neg
@[fun_prop] lemma Tame.pow (h : Tame f) (n : ℕ) : Tame fun x => f x^n := by
  induction n with
  --> ⊢ Tame fun x => f x ^ 0
  | zero => simpa using Tame.const (1:K)
  --> i : Tame fun x => f x ^ n  ⊢ Tame fun x => f x ^ (n + 1)
  | succ n i => simpa [pow_succ] using i.mul h
@[fun_prop] lemma Tame.div (h : Tame f) (c : K) : Tame fun x => f x/c := by simpa [div_eq_mul_inv] using h.mul (.const c⁻¹)
@[fun_prop] lemma Tame.ofReal {f : Space → ℝ} (h : Tame f) : Tame fun x => (f x:ℂ) := ⟨Complex.continuous_ofReal.comp h.1,by simpa using h.2⟩
@[fun_prop] lemma Tame.sum {ι} {s : Finset ι} {f : ι → Space → K} (h : ∀ i∈s, Tame (f i)) : Tame fun x => ∑ i∈s, f i x := by
  simpa [sum_fn] using sum_induction f Tame (fun _ _ => Tame.add) (Tame.const 0) h
def co (k : Fin 3) (x : Space) : ℝ := x k
@[fun_prop] lemma Tame.co (k) : Tame fun x => co k x := ⟨by unfold _root_.co; fun_prop,1,1,fun x => (PiLp.norm_apply_le x k).trans (by simp)⟩
@[fun_prop] lemma co_cd (k n) : ContDiff ℝ n (co k) := (EuclideanSpace.proj (𝕜:=ℝ) k).contDiff
@[fun_prop] lemma co_c (k) : Continuous (co k) := (Tame.co k).1
lemma Dec.tame (h : Dec f) : Tame f := let ⟨C,k⟩ := h.2 0; ⟨h.1,C,0,by simpa using k⟩
lemma Dec.cg (h : Dec f) (e : ∀ x, f x=g x) : Dec g := funext e ▸ h
lemma Dec.tm (h : Dec f) (k : Tame g) : Dec fun x => g x*f x := by
  obtain ⟨b,D,m,k⟩ := k
  --> b : Continuous g;  D : ℝ;  m : ℕ;  k : ∀ (x : Space), ‖g x‖ ≤ D * (1 + ‖x‖) ^ m
  refine ⟨b.mul h.1,fun n => ?_⟩
  --> n : ℕ  ⊢ ∃ C, ∀ (x : Space), ‖(fun x => g x * f x) x‖ * (1 + ‖x‖) ^ n ≤ C
  obtain ⟨C,h⟩ := h.2 (n+m)
  --> C : ℝ;  h : ∀ (x : Space), ‖f x‖ * (1 + ‖x‖) ^ (n + m) ≤ C
  refine ⟨|D| *C,fun x => ?_⟩
  --> x : Space  ⊢ ‖(fun x => g x * f x) x‖ * (1 + ‖x‖) ^ n ≤ |D| * C
  rw [norm_mul]; grw [k x,← h x,← le_abs_self D]; /-> ⊢ D * (1 + ‖x‖) ^ m * ‖f x‖ * (1 + ‖x‖) ^ n ≤ D * (‖f x‖ * (1 + ‖x‖) ^ (n + m)) -/ exact le_of_eq (by ring)
lemma Dec.add (h : Dec f) (k : Dec g) : Dec fun x => f x+g x := …  -- left out, as it's much like another proof
lemma Dec.zero : Dec fun _ => (0:K) := ⟨continuous_const,fun _ => ⟨0,by simp⟩⟩
lemma Dec.sum {ι} {s : Finset ι} {f : ι → Space → K} (h : ∀ i∈s, Dec (f i)) : Dec fun x => ∑ i∈s, f i x := by
  simpa [sum_fn] using sum_induction f Dec (fun _ _ => Dec.add) Dec.zero h
lemma Dec.mono {L : Type} [RCLike L] {g : Space → L} (h : Dec f) (c : Continuous g) (k : ∀ x, ‖g x‖≤‖f x‖) : Dec g :=
  ⟨c,fun n => let ⟨C,h⟩ := h.2 n; ⟨C,fun x => by grw [k,h]⟩⟩
lemma Dec.int (h : Dec f) : Integrable f := …  -- left out, as it's much like another proof
lemma Dec.cs (c : Continuous f) (h : HasCompactSupport f) : Dec f := …  -- left out, as it's much like another proof
end
def ee (k : Fin 3) : Space := EuclideanSpace.single k 1
def d2 (x R : Space) : ℝ := (co 0 x-co 0 R)^2+(co 1 x-co 1 R)^2+(co 2 x-co 2 R)^2
def V3 (x y z : ℝ) : Space := !₂[x,y,z]
@[simp] lemma co0 (x y z) : co 0 (V3 x y z)=x := rfl
@[simp] lemma co1 (x y z) : co 1 (V3 x y z)=y := rfl
@[simp] lemma co2 (x y z) : co 2 (V3 x y z)=z := rfl
lemma d2n (x R) : d2 x R=‖x-R‖^2 := by simp [EuclideanSpace.norm_sq_eq,Fin.sum_univ_three,d2,co]
lemma d2p (x R) : 0≤d2 x R := by unfold d2; /-> ⊢ 0 ≤ (co 0 x - co 0 R) ^ 2 + (co 1 x - co 1 R) ^ 2 + (co 2 x - co 2 R) ^ 2 -/ positivity
lemma d2c (x R) : d2 x R=d2 R x := by unfold d2; /-> ⊢ (co 0 x - co 0 R) ^ 2 + (co 1 x - co 1 R) ^ 2 + (co 2 x - co 2 R) ^ 2 = (co 0 R - co 0 x) ^ 2 + (co 1 R - co 1 x) ^ 2 + (co 2 R - co 2 x) ^ 2 -/ ring
@[simp] lemma d2s (x) : d2 x x=0 := by simp [d2]
def ga (a : ℝ) (R x : Space) : ℝ := Real.exp (-a*d2 x R)
lemma gap (a R x) : 0<ga a R x := Real.exp_pos _
@[fun_prop] lemma ga_cd (a R n) : ContDiff ℝ n (ga a R) := by unfold ga d2; /-> ⊢ ContDiff ℝ n fun x => Real.exp (-a * ((co 0 x - co 0 R) ^ 2 + (co 1 x - co 1 R) ^ 2 + (co 2 x - co 2 R) ^ 2)) -/ fun_prop
@[fun_prop] lemma ga_c (a R) : Continuous (ga a R) := (ga_cd a R 0).continuous
lemma ga1 {a} (h : 0≤a) (R x) : ga a R x≤1 := Real.exp_le_one_iff.2 (by nlinarith [d2p x R])
lemma gaT {a} (h : 0≤a) (R) : Tame (ga a R) := ⟨ga_c a R,1,0,fun x => by simpa [abs_of_pos (gap a R x)] using ga1 h R x⟩
lemma gaD {a} (h : 0<a) (R) : Dec (ga a R) := by
  refine ⟨ga_c a R,fun n => ⟨Real.exp (n*‖R‖+n^2/(4*a)),fun x => ?_⟩⟩
  --> n : ℕ;  x : Space  ⊢ ‖ga a R x‖ * (1 + ‖x‖) ^ n ≤ Real.exp (↑n * ‖R‖ + ↑n ^ 2 / (4 * a))
  rw [Real.norm_of_nonneg (gap ..).le,ga,d2n,add_comm 1]
  --> ⊢ Real.exp (-a * ‖x - R‖ ^ 2) * (‖x‖ + 1) ^ n ≤ Real.exp (↑n * ‖R‖ + ↑n ^ 2 / (4 * a))
  grw [Real.add_one_le_exp,norm_le_insert' x R]
  --> ⊢ Real.exp (-a * ‖x - R‖ ^ 2) * Real.exp (‖R‖ + ‖x - R‖) ^ n ≤ Real.exp (↑n * ‖R‖ + ↑n ^ 2 / (4 * a))
  rw [← Real.exp_nat_mul,← Real.exp_add]; apply Real.exp_le_exp.2
  --> ⊢ -a * ‖x - R‖ ^ 2 + ↑n * (‖R‖ + ‖x - R‖) ≤ ↑n * ‖R‖ + ↑n ^ 2 / (4 * a)
  have : n*‖x-R‖-a*‖x-R‖^2 ≤ (n:ℝ)^2/(4*a) := by rw [le_div_iff₀ (by positivity)]; /-> ⊢ (↑n * ‖x - R‖ - a * ‖x - R‖ ^ 2) * (4 * a) ≤ ↑n ^ 2 -/ nlinarith [sq_nonneg (n-2*a*‖x-R‖)]
  linarith
def mid (a : ℝ) (R : Space) (b : ℝ) (S : Space) : Space := V3 ((a*co 0 R+b*co 0 S)/(a+b)) ((a*co 1 R+b*co 1 S)/(a+b)) ((a*co 2 R+b*co 2 S)/(a+b))
lemma gamul {a b} (h : 0<a+b) (R S x) : ga a R x*ga b S x=Real.exp (-(a*b/(a+b))*d2 R S)*ga (a+b) (mid a R b S) x := by
  simp only [ga,← Real.exp_add,d2,mid,co0,co1,co2]; congr 1; field_simp; /-> ⊢ (-(a * ((co 0 x - co 0 R) ^ 2 + (co 1 x - co 1 R) ^ 2 + (co 2 x - co 2 R) ^ 2)) + -(b * ((co 0 x - co 0 S) ^ 2 + (co 1 x - co 1 S) ^ 2 + (co 2 x - co 2 S) ^ 2))) * (a + b) = -(a * b * ((co 0 R - co 0 S) ^ 2 + (co 1 R - co 1 S) ^ 2 + (co 2 R - co 2 S) ^ 2)) + -((co 0 x * (a + b) - (a * co 0 R + b * co 0 S)) ^ 2 + (co 1 x * (a + b) - (a * co 1 R + b * co 1 S)) ^ 2 + (co 2 x * (a + b) - (a * co 2 R + b * co 2 S)) ^ 2) -/ ring
/-- partial derivative -/
def PD {K : Type} [RCLike K] (k : Fin 3) (f g : Space → K) := ∀ x, HasDerivAt (fun t : ℝ => f (x+t•ee k)) (g x) 0
section
variable {K : Type} [RCLike K] {f g f' g' : Space → K} {k : Fin 3}
lemma PD.cg (h : PD k f g) (e : ∀ x, g x=g' x) : PD k f g' := funext e ▸ h
lemma PD.const (c : K) : PD k (fun _ => c) fun _ => 0 := fun _ => hasDerivAt_const _ _
lemma PD.add (h : PD k f f') (j : PD k g g') : PD k (fun x => f x+g x) fun x => f' x+g' x := fun x => (h x).add (j x)
lemma PD.sub (h : PD k f f') (j : PD k g g') : PD k (fun x => f x-g x) fun x => f' x-g' x := fun x => (h x).sub (j x)
lemma PD.mul (h : PD k f f') (j : PD k g g') : PD k (fun x => f x*g x) fun x => f' x*g x+f x*g' x := fun x => by simpa using (h x).fun_mul (j x)
lemma PD.cm (h : PD k f f') (c : K) : PD k (fun x => c*f x) fun x => c*f' x := fun x => (h x).const_mul c
lemma PD.pow (h : PD k f f') (n : ℕ) : PD k (fun x => f x^n) fun x => n*f x^(n-1)*f' x := fun x => by simpa using (h x).fun_pow n
lemma PD.sum {ι} {s : Finset ι} {f g : ι → Space → K} (h : ∀ i, PD k (f i) (g i)) : PD k (fun x => ∑ i∈s, f i x) fun x => ∑ i∈s, g i x := fun x => HasDerivAt.fun_sum fun i _ => h i x
lemma PD.ofReal {f g : Space → ℝ} (h : PD k f g) : PD k (fun x => (f x:ℂ)) fun x => g x := fun x => (h x).ofReal_comp
lemma PD.co (j) : PD k (co j) fun _ => if j=k then 1 else 0 := fun x => by
  --> ⊢ HasDerivAt (fun t => _root_.co j (x + t • ee k)) ((fun x => if j = k then 1 else 0) x) 0
  by_cases h : j=k <;> simp [_root_.co,ee,h,hasDerivAt_const]
  --> h : j = k  ⊢ HasDerivAt (fun t => x.ofLp k + t) 1 0
  exact (hasDerivAt_id' _).const_add _
lemma PD.y (R) : PD k (fun x => _root_.co k x-R) fun _ => 1 := ((PD.co k).sub (.const R)).cg (by simp)
lemma PD.zero (h : PD k f g) (a : Dec f) (b : Dec g) : ∫ x, g x=0 := …  -- left out, as it's much like another proof
end
lemma pd_d2 (k R) : PD k (fun x => d2 x R) fun x => 2*(co k x-co k R) := by
  have h := fun j => ((PD.co (k:=k) j).sub (.const (co j R))).pow 2
  --> h : ∀ (j : Fin 3), PD k (fun x => (co j x - co j R) ^ 2) fun x => ↑2 * (co j x - co j R) ^ (2 - 1) * ((if j = k then 1 else 0) - 0)
  exact (((h 0).add (h 1)).add (h 2)).cg fun x => by fin_cases k <;> simp
lemma pd_ga (k a R) : PD k (ga a R) fun x => -2*a*(co k x-co k R)*ga a R x := fun x =>
  ((pd_d2 k R).cm (-a) x).exp.congr_deriv (by simp [ga]; /-> ⊢ Real.exp (-(a * d2 x R)) * (a * (2 * (co k x - co k R))) = 2 * a * (co k x - co k R) * Real.exp (-(a * d2 x R)) -/ ring)
def cis (t : ℝ) : ℂ := Complex.exp (t*Complex.I)
@[simp] lemma cisn (t) : ‖cis t‖=1 := by simp [cis]
@[simp] lemma cis0 : cis 0=1 := by simp [cis]
lemma cisa (s t) : cis (s+t)=cis s*cis t := by simp [cis,add_mul,Complex.exp_add]
lemma cisc (t) : (starRingEnd ℂ) (cis t)=cis (-t) := by simp [cis,← Complex.exp_conj]
@[simp] lemma cisr (t) : (cis t).re=Real.cos t := by simp [cis]
@[simp] lemma cisi (t) : (cis t).im=Real.sin t := by simp [cis]
@[fun_prop] lemma Tame.cis {f : Space → ℝ} (h : Tame f) : Tame fun x => cis (f x) := ⟨by have := h.1; unfold _root_.cis; fun_prop,1,0,by simp⟩
lemma PD.cis {k} {f g : Space → ℝ} (h : PD k f g) : PD k (fun x => cis (f x)) fun x => Complex.I*g x*cis (f x) := fun x =>
  ((h.ofReal x).mul_const Complex.I).cexp.congr_deriv (by simp [_root_.cis]; /-> ⊢ Complex.exp (↑(f x) * Complex.I) * (↑(g x) * Complex.I) = Complex.I * ↑(g x) * Complex.exp (↑(f x) * Complex.I) -/ ring)
lemma Dec.ofReal {f : Space → ℝ} (h : Dec f) : Dec fun x => (f x:ℂ) := h.mono h.tame.ofReal.1 (by simp)
def dot (K x : Space) := co 0 K*co 0 x+co 1 K*co 1 x+co 2 K*co 2 x
@[fun_prop] lemma dotT (K) : Tame fun x => dot K x := by unfold dot; /-> ⊢ Tame fun x => co 0 K * co 0 x + co 1 K * co 1 x + co 2 K * co 2 x -/ fun_prop
lemma pd_dot (k K) : PD k (dot K) fun _ => co k K :=
  ((((PD.co 0).cm _).add ((PD.co 1).cm _)).add ((PD.co 2).cm _)).cg fun x => by fin_cases k <;> simp
def cg (a : ℝ) (R K x : Space) : ℂ := cis (dot K x)*ga a R x
lemma cgD {a} (h : 0<a) (R K) : Dec (cg a R K) := (gaD h R).ofReal.tm (by fun_prop)
lemma pd_cg (k a R K) : PD k (cg a R K) fun x => (-2*a*(co k x-co k R)+Complex.I*co k K)*cg a R K x :=
  ((pd_dot k K).cis.mul (pd_ga k a R).ofReal).cg fun x => by simp [cg]; /-> ⊢ Complex.I * ↑(co k K) * cis (dot K x) * ↑(ga a R x) + -(cis (dot K x) * (2 * ↑a * (↑(co k x) - ↑(co k R)) * ↑(ga a R x))) = (-(2 * ↑a * (↑(co k x) - ↑(co k R))) + Complex.I * ↑(co k K)) * (cis (dot K x) * ↑(ga a R x)) -/ ring
def vol (a : ℝ) := Real.pi/a*√(Real.pi/a)
lemma volp {a} (h : 0<a) : 0<vol a := by unfold vol; positivity
lemma cg_int {a} (h : 0<a) (R K) : ∫ x, cg a R K x=(vol a*Real.exp (-dot K K/(4*a)):ℝ)*cis (dot K R) := by
  have di (x y : Space) : dot x y=inner ℝ x y := by simp [dot,co,PiLp.inner_apply,Fin.sum_univ_three,mul_comm]
  have e (x) : cg a R K (x+R)=Complex.exp (-a*‖x‖^2+Complex.I*(inner ℝ K x:ℝ))*cis (dot K R) := by
    simp [cg,cis,ga,d2n,di,inner_add_right,← Complex.exp_add]; congr 1; /-> ⊢ (↑(inner ℝ K x) + ↑(inner ℝ K R)) * Complex.I + -(↑a * ↑‖x‖ ^ 2) = -(↑a * ↑‖x‖ ^ 2) + Complex.I * ↑(inner ℝ K x) + ↑(inner ℝ K R) * Complex.I -/ ring
  have v : vol a=(Real.pi/a)^(3/2:ℝ) := by
    rw [show (3/2:ℝ)=1+1/2 by norm_num,Real.rpow_add (by positivity),vol,Real.sqrt_eq_rpow,Real.rpow_one]
  rw [← integral_add_right_eq_self _ R]; simp_rw [e]
  --> ⊢ ∫ (x : Space), Complex.exp (-↑a * ↑‖x‖ ^ 2 + Complex.I * ↑(inner ℝ K x)) * cis (dot K R) ∂volume = …
  rw [integral_mul_const,GaussianFourier.integral_cexp_neg_mul_sq_norm_add (by simpa),v,Complex.ofReal_mul,Complex.ofReal_cpow (by positivity)]
  --> ⊢ (↑Real.pi / ↑a) ^ (↑(Module.finrank ℝ Space) / 2) * Complex.exp (Complex.I ^ 2 * ↑‖K‖ ^ 2 / (4 * ↑a)) * cis (dot K R) = ↑(Real.pi / a) ^ ↑(3 / 2) * ↑(Real.exp (-dot K K / (4 * a))) * cis (dot K R)
  simp [di]
@[simp] lemma coz (k) : co k 0=0 := rfl
lemma ga_int {a} (h : 0<a) (R) : ∫ x, ga a R x=vol a := by
  simpa [cg,dot,integral_complex_ofReal] using cg_int h R 0
def mom (v : ℂ) : ℕ → ℂ | 0 => 1 | 1 => 0 | n+2 => (n+1)*v*mom v n
def cm (a : ℝ) (R K : Space) (k : Fin 3) : ℂ := co k R+Complex.I*(co k K/(2*a):ℝ)
lemma cg_mom {a} (h : 0<a) (R K k) {q : Space → ℂ} (t : Tame q) (d : PD k q fun _ => 0) (n : ℕ) :
    ∫ x, (co k x-cm a R K k)^n*q x*cg a R K x=mom (1/(2*a):ℝ) n*∫ x, q x*cg a R K x := by
  have D (n : ℕ) : Dec fun x => (co k x-cm a R K k)^n*q x*cg a R K x := (cgD h R K).tm (by fun_prop)
  have a0 : (a:ℂ)≠0 := by simp [h.ne']
  have s (n : ℕ) : ∫ x, (co k x-cm a R K k)^(n+1)*q x*cg a R K x=n*(1/(2*a):ℝ)*∫ x, (co k x-cm a R K k)^(n-1)*q x*cg a R K x := by
    have := PD.zero ((((((PD.co k).ofReal.sub (.const (cm a R K k))).pow n).mul d).mul (pd_cg k a R K)).cg (fun x => by simp [pow_succ,cm]; field_simp; ring)) (D n) (((D (n-1)).tm (.const (n:ℂ))).add ((D (n+1)).tm (.const (-2*a:ℂ))))
    --> this : ∫ (x : Space), ↑n * ((↑(co k x) - cm a R K k) ^ (n - 1) * q x * cg a R K x) + -2 * ↑a * ((↑(co k x) - cm a R K k) ^ (n + 1) * q x * cg a R K x) = 0
    rw [integral_add ((D _).int.const_mul _) ((D _).int.const_mul _),integral_const_mul,integral_const_mul] at this
    --> this : (↑n * ∫ (a_1 : Space), (↑(co k a_1) - cm a R K k) ^ (n - 1) * q a_1 * cg a R K a_1) + -2 * ↑a * ∫ (a_1 : Space), (↑(co k a_1) - cm a R K k) ^ (n + 1) * q a_1 * cg a R K a_1 = 0
    push_cast; generalize (∫ x, (co k x-cm a R K k)^(n+1)*q x*cg a R K x)=u at *
    --> u : ℂ
    --> this : (↑n * ∫ (a_1 : Space), (↑(co k a_1) - cm a R K k) ^ (n - 1) * q a_1 * cg a R K a_1) + -2 * ↑a * u = 0
    --> ⊢ u = ↑n * (1 / (2 * ↑a)) * ∫ (x : Space), (↑(co k x) - cm a R K k) ^ (n - 1) * q x * cg a R K x
    generalize (∫ x, (co k x-cm a R K k)^(n-1)*q x*cg a R K x)=v at *
    --> v : ℂ;  this : ↑n * v + -2 * ↑a * u = 0  ⊢ u = ↑n * (1 / (2 * ↑a)) * v
    field_simp; /-> ⊢ u * 2 * ↑a = ↑n * v -/ linear_combination -this
  induction n using Nat.twoStepInduction with
  --> ⊢ ∫ (x : Space), (↑(co k x) - cm a R K k) ^ 0 * q x * cg a R K x = mom (↑(1 / (2 * a))) 0 * ∫ (x : Space), q x * cg a R K x
  | zero => simp [mom]
  --> ⊢ ∫ (x : Space), (↑(co k x) - cm a R K k) ^ 1 * q x * cg a R K x = mom (↑(1 / (2 * a))) 1 * ∫ (x : Space), q x * cg a R K x
  | one => rw [s 0]; /-> ⊢ ↑0 * ↑(1 / (2 * a)) * ∫ (x : Space), (↑(co k x) - cm a R K k) ^ (0 - 1) * q x * cg a R K x = … -/ simp [mom]
  --> i : ∫ (x : Space), (↑(co k x) - cm a R K k) ^ n * q x * cg a R K x = mom (↑(1 / (2 * a))) n * ∫ (x : Space), q x * cg a R K x
  --> a✝ : ∫ (x : Space), (↑(co k x) - cm a R K k) ^ (n + 1) * q x * cg a R K x = mom (↑(1 / (2 * a))) (n + 1) * ∫ (x : Space), q x * cg a R K x
  --> ⊢ ∫ (x : Space), (↑(co k x) - cm a R K k) ^ (n + 2) * q x * cg a R K x = mom (↑(1 / (2 * a))) (n + 2) * ∫ (x : Space), q x * cg a R K x
  | more n i _ => rw [s,Nat.add_sub_cancel,i,mom]; push_cast; /-> ⊢ (↑n + 1) * (1 / (2 * ↑a)) * (mom (1 / (2 * ↑a)) n * ∫ (x : Space), q x * cg a R K x) = (↑n + 1) * (1 / (2 * ↑a)) * mom (1 / (2 * ↑a)) n * ∫ (x : Space), q x * cg a R K x -/ ring
lemma cg_mom2 {a} (h : 0<a) (R K k l) (n m : ℕ) : ∫ x, (co k x-cm a R K k)^n*(co l x-cm a R K l)^m*cg a R K x=
    (if l=k then mom (1/(2*a):ℝ) (n+m) else mom (1/(2*a):ℝ) n*mom (1/(2*a):ℝ) m)*∫ x, cg a R K x := by
  have o := fun k => cg_mom h R K k (.const 1) (.const 1)
  --> o : ∀ (k : Fin 3) (n : ℕ), ∫ (x : Space), (↑(co k x) - cm a R K k) ^ n * 1 * cg a R K x = mom (↑(1 / (2 * a))) n * ∫ (x : Space), 1 * cg a R K x
  simp only [mul_one,one_mul] at o
  --> o : ∀ (k : Fin 3) (n : ℕ), ∫ (x : Space), (↑(co k x) - cm a R K k) ^ n * cg a R K x = mom (↑(1 / (2 * a))) n * ∫ (x : Space), cg a R K x
  split_ifs with e
  --> e : l = k  ⊢ … = mom (↑(1 / (2 * a))) (n + m) * ∫ (x : Space), cg a R K x
  · subst e; /-> ⊢ ∫ (x : Space), (↑(co l x) - cm a R K l) ^ n * (↑(co l x) - cm a R K l) ^ m * cg a R K x = … -/ simp only [← pow_add,o]
  --> e : ¬l = k  ⊢ … = … * ∫ (x : Space), cg a R K x
  · rw [cg_mom h R K k (by fun_prop) ((((PD.co l).ofReal.sub (.const _)).pow m).cg (by simp [e])),o,mul_assoc]
/-- product of two separable quadratics -/
lemma cg_qq {a} (h : 0<a) (R K) (p q : Fin 3 → Fin 3 → ℂ) :
    ∫ x, (∑ k, ∑ n : Fin 3, p k n*(co k x-cm a R K k)^n.1)*(∑ k, ∑ n : Fin 3, q k n*(co k x-cm a R K k)^n.1)*cg a R K x=
    ((∑ k, (p k 0+p k 2*(1/(2*a):ℝ)))*(∑ k, (q k 0+q k 2*(1/(2*a):ℝ)))+∑ k, (p k 1*q k 1*(1/(2*a):ℝ)+2*p k 2*q k 2*(1/(2*a):ℝ)^2))*∫ x, cg a R K x := by
  trans ∫ x, ∑ i : (Fin 3×Fin 3)×(Fin 3×Fin 3), p i.1.1 i.1.2*q i.2.1 i.2.2*((co i.1.1 x-cm a R K i.1.1)^i.1.2.1*(co i.2.1 x-cm a R K i.2.1)^i.2.2.1*cg a R K x)
  --> ⊢ … = ∫ (x : Space), ∑ i, p i.1.1 i.1.2 * q i.2.1 i.2.2 * ((↑(co i.1.1 x) - cm a R K i.1.1) ^ ↑i.1.2 * (↑(co i.2.1 x) - cm a R K i.2.1) ^ ↑i.2.2 * cg a R K x)
  · congr 1; ext x; rw [← Fintype.sum_prod_type',← Fintype.sum_prod_type',sum_mul_sum,← Fintype.sum_prod_type',sum_mul]
    --> x : Space
    --> ⊢ ∑ i, p i.1.1 i.1.2 * … * (q i.2.1 i.2.2 * …) * cg a R K x = ∑ i, p i.1.1 i.1.2 * q i.2.1 i.2.2 * ((↑(co i.1.1 x) - cm a R K i.1.1) ^ ↑i.1.2 * (↑(co i.2.1 x) - cm a R K i.2.1) ^ ↑i.2.2 * cg a R K x)
    exact sum_congr rfl fun _ _ => by ring
  --> ⊢ ∫ (x : Space), ∑ i, p i.1.1 i.1.2 * q i.2.1 i.2.2 * ((↑(co i.1.1 x) - cm a R K i.1.1) ^ ↑i.1.2 * (↑(co i.2.1 x) - cm a R K i.2.1) ^ ↑i.2.2 * cg a R K x) = …
  rw [integral_finset_sum _ fun i _ => ((cgD h R K).tm (by fun_prop)).int.const_mul _]
  --> ⊢ ∑ i, ∫ (a_1 : Space), p i.1.1 i.1.2 * q i.2.1 i.2.2 * ((↑(co i.1.1 a_1) - cm a R K i.1.1) ^ ↑i.1.2 * (↑(co i.2.1 a_1) - cm a R K i.2.1) ^ ↑i.2.2 * cg a R K a_1) = …
  simp only [integral_const_mul,cg_mom2 h]
  --> ⊢ ∑ x, p x.1.1 x.1.2 * q x.2.1 x.2.2 * ((if x.2.1 = x.1.1 then mom (↑(1 / (2 * a))) (↑x.1.2 + ↑x.2.2) else mom ↑(1 / (2 * a)) ↑x.1.2 * mom ↑(1 / (2 * a)) ↑x.2.2) * ∫ (x : Space), cg a R K x) = …
  generalize ((1/(2*a):ℝ):ℂ)=v
  --> v : ℂ
  --> ⊢ ∑ x, p x.1.1 x.1.2 * q x.2.1 x.2.2 * ((if x.2.1 = x.1.1 then mom v (↑x.1.2 + ↑x.2.2) else mom v ↑x.1.2 * mom v ↑x.2.2) * ∫ (x : Space), cg a R K x) = ((∑ k, (p k 0 + p k 2 * v)) * ∑ k, (q k 0 + q k 2 * v) + ∑ k, (p k 1 * q k 1 * v + 2 * p k 2 * q k 2 * v ^ 2)) * ∫ (x : Space), cg a R K x
  simp [Fintype.sum_prod_type,Fin.sum_univ_three,mom]; ring
/-! Gaussian Poincaré inequality -/
def BC {X : Type} [TopologicalSpace X] {K : Type} [RCLike K] (f : X → K) := Continuous f ∧ ∃ C, ∀ x, ‖f x‖≤C
section
variable {X Y K : Type} [TopologicalSpace X] [TopologicalSpace Y] [RCLike K] {f : X → K}
lemma BC.comp (h : BC f) {g : Y → X} (c : Continuous g) : BC fun y => f (g y) := ⟨h.1.comp c,h.2.imp fun _ h _ => h _⟩
lemma BC.sq (h : BC f) : BC fun x => ‖f x‖^2 := ⟨h.1.norm.pow 2,let ⟨C,h⟩ := h.2; ⟨C^2,fun x => by simp only [norm_pow,norm_norm]; /-> ⊢ ‖f x‖ ^ 2 ≤ C ^ 2 -/ grw [h]⟩⟩
lemma BC.int [MeasurableSpace X] [OpensMeasurableSpace X] (h : BC f) (μ : Measure X) [IsFiniteMeasure μ] : Integrable f μ :=
  let ⟨C,k⟩ := h.2; .of_bound h.1.aestronglyMeasurable C (.of_forall k)
lemma Dec.bc {f : Space → K} (h : Dec f) : BC f := ⟨h.1,by simpa using h.2 0⟩
lemma BC.avg [MeasurableSpace X] [OpensMeasurableSpace X] {f : ℝ×X → K} (h : BC f) (μ : Measure X) [IsFiniteMeasure μ] : BC fun t => ∫ x, f (t,x) ∂μ := by
  obtain ⟨C,k⟩ := h.2; have := h.1
  --> C : ℝ;  k : ∀ (x : ℝ × X), ‖f x‖ ≤ C;  this : Continuous f
  exact ⟨continuous_of_dominated (bound:=fun _ => C) (fun t => Continuous.aestronglyMeasurable (by fun_prop)) (fun _ => .of_forall fun _ => k _) (integrable_const _) (.of_forall fun _ => by fun_prop),_,fun t => norm_integral_le_of_norm_le_const (.of_forall fun _ => k _)⟩
lemma BC.var [MeasurableSpace X] [OpensMeasurableSpace X] {f : X → ℂ} (h : BC f) (μ : Measure X) [IsProbabilityMeasure μ] (c : ℂ) :
    ∫ x, ‖f x-c‖^2 ∂μ=∫ x, ‖f x‖^2 ∂μ-‖∫ x, f x ∂μ‖^2+‖∫ x, f x ∂μ-c‖^2 := by
  simp only [norm_sub_rev _ c,norm_sub_sq_real c]
  --> ⊢ ∫ (x : X), ‖c‖ ^ 2 - 2 * inner ℝ c (f x) + ‖f x‖ ^ 2 ∂μ = … + (‖c‖ ^ 2 - 2 * inner ℝ c (∫ (x : X), f x ∂μ) + ‖∫ (x : X), f x ∂μ‖ ^ 2)
  have i := ((h.int μ).const_inner (𝕜:=ℝ) c).const_mul 2
  --> i : Integrable (fun x => 2 * inner ℝ c (f x)) μ
  rw [integral_add ((integrable_const _).sub' i) (h.sq.int μ),integral_sub (integrable_const _) i,integral_const_mul,integral_inner (h.int μ),integral_const,probReal_univ,one_smul]; /-> ⊢ … + ∫ (a : X), ‖f a‖ ^ 2 ∂μ = ∫ (x : X), ‖f x‖ ^ 2 ∂μ - ‖∫ (x : X), f x ∂μ‖ ^ 2 + (‖c‖ ^ 2 - 2 * inner ℝ c (∫ (x : X), f x ∂μ) + ‖∫ (x : X), f x ∂μ‖ ^ 2) -/ ring
end
lemma hardy1 {a : ℝ} (ha : 0<a) {f g : ℝ → ℂ} (F : BC f) (G : BC g) (d : ∀ t, HasDerivAt f (g t) t) (z : f 0=0) :
    2*a*∫ t, Real.exp (-a*t^2)*‖f t‖^2 ≤ ∫ t, Real.exp (-a*t^2)*‖g t‖^2 := by
  obtain ⟨C,hC⟩ := G.2; obtain ⟨D,hD⟩ := F.2
  --> C : ℝ;  hC : ∀ (x : ℝ), ‖g x‖ ≤ C;  D : ℝ;  hD : ∀ (x : ℝ), ‖f x‖ ≤ D
  let s := dslope f 0
  have fs (t : ℝ) : f t=t•s t := by simpa [z] using (sub_smul_dslope f 0 t).symm
  have sc : Continuous s := continuousOn_univ.1 ((continuousOn_dslope Filter.univ_mem).2 ⟨F.1.continuousOn,(d 0).differentiableAt⟩)
  let w := fun t : ℝ => Real.exp (-a*t^2)
  have wi : Integrable w := integrable_exp_neg_mul_sq ha
  have I {f : ℝ → ℂ} (F : BC f) : Integrable fun t => w t*‖f t‖^2 := let ⟨_,k⟩ := F.sq.2; wi.mul_bdd F.sq.1.aestronglyMeasurable (.of_forall k)
  let u := fun t => w t*‖g t‖^2-2*a*(w t*‖f t‖^2)
  have ui : Integrable u := (I G).sub ((I F).const_mul _)
  let H := fun t => w t*‖f t‖^2/t
  have Hc : Continuous H := by
    have : H=fun t => w t*t*‖s t‖^2 := by
      ext t; simp only [H,fs t,norm_smul,mul_pow,Real.norm_eq_abs,sq_abs]; by_cases h : t=0; simp [h]; /-> t : ℝ;  h : ¬t = 0  ⊢ w t * (t ^ 2 * ‖s t‖ ^ 2) / t = w t * t * ‖s t‖ ^ 2 -/ field_simp
    rw [this]; /-> ⊢ Continuous fun t => w t * t * ‖s t‖ ^ 2 -/ fun_prop
  have Hd (t : ℝ) (h : t≠0) : HasDerivAt H (u t-w t*‖g t-s t‖^2) t := by
    refine ((((hasDerivAt_pow 2 t).const_mul (-a)).exp.fun_mul (d t).norm_sq).fun_div (hasDerivAt_id' t) h).congr_deriv ?_
    --> ⊢ ((Real.exp (-a * t ^ 2) * (-a * (↑2 * t ^ (2 - 1))) * ‖f t‖ ^ 2 + Real.exp (-a * t ^ 2) * (2 * inner ℝ (f t) (g t))) * t - Real.exp (-a * t ^ 2) * ‖f t‖ ^ 2 * 1) / t ^ 2 = u t - w t * ‖g t - s t‖ ^ 2
    simp only [u,w,fs t,norm_smul,mul_pow,Real.norm_eq_abs,sq_abs,norm_sub_sq_real,real_inner_smul_left,real_inner_comm (g t)]
    --> ⊢ ((… * (t ^ 2 * ‖s t‖ ^ 2) + Real.exp (-a * t ^ 2) * (2 * inner ℝ (g t) (t • s t))) * t - Real.exp (-a * t ^ 2) * (t ^ 2 * ‖s t‖ ^ 2) * 1) / t ^ 2 = Real.exp (-a * t ^ 2) * ‖g t‖ ^ 2 - 2 * a * (Real.exp (-a * t ^ 2) * (t ^ 2 * ‖s t‖ ^ 2)) - Real.exp (-a * t ^ 2) * (‖g t‖ ^ 2 - 2 * inner ℝ (g t) (s t) + ‖s t‖ ^ 2)
    rw [real_inner_smul_right]; simp only [Nat.cast_ofNat,Nat.add_one_sub_one]; field_simp; /-> ⊢ 2 * (-(a * t ^ 2 * ‖s t‖ ^ 2) + inner ℝ (g t) (s t)) - ‖s t‖ ^ 2 = ‖g t‖ ^ 2 - a * t ^ 2 * 2 * ‖s t‖ ^ 2 - … -/ ring
  have k (p q : ℝ) (h : p≤q) (n : ∀ t∈Set.Ioo p q, t≠0) : H q-H p≤∫ t in p..q, u t :=
    intervalIntegral.sub_le_integral_of_hasDeriv_right_of_le h Hc.continuousOn (fun t m => (Hd t (n t m)).hasDerivWithinAt) ui.integrableOn fun t _ => sub_le_self _ (by positivity)
  have : 0≤∫ t, u t := by
    refine ge_of_tendsto (intervalIntegral_tendsto_integral ui Filter.tendsto_neg_atTop_atBot Filter.tendsto_id) ((Filter.eventually_gt_atTop 0).mono fun r h => ?_)
    --> r : ℝ;  h : 0 < r  ⊢ 0 ≤ ∫ (x : ℝ) in -r..id r, u x
    rw [← intervalIntegral.integral_add_adjacent_intervals (b:=0) ui.intervalIntegrable ui.intervalIntegrable,id]
    --> ⊢ 0 ≤ (∫ (x : ℝ) in -r..0, u x) + ∫ (x : ℝ) in 0..r, u x
    have : 0≤H r := by positivity
    have : H (-r)≤0 := div_nonpos_of_nonneg_of_nonpos (by positivity) (by linarith)
    linarith [k (-r) 0 (by linarith) fun t m => m.2.ne,k 0 r h.le fun t m => m.1.ne']
  rw [integral_sub (I G) ((I F).const_mul _),integral_const_mul] at this; /-> this : 0 ≤ (∫ (a : ℝ), w a * ‖g a‖ ^ 2) - 2 * a * ∫ (a : ℝ), w a * ‖f a‖ ^ 2 -/ exact sub_nonneg.1 this
def gm (a : ℝ) : Measure ℝ := ProbabilityTheory.gaussianReal 0 (1/(2*a)).toNNReal
instance (a) : IsProbabilityMeasure (gm a) := by unfold gm; infer_instance
lemma gm_int {K : Type} [RCLike K] {a} (h : 0<a) (f : ℝ → K) : ∫ t, f t ∂gm a=(√(Real.pi/a))⁻¹•∫ t, Real.exp (-a*t^2)•f t := by
  rw [gm,ProbabilityTheory.integral_gaussianReal_eq_integral_smul (by simpa),← integral_smul]
  --> ⊢ ∫ (x : ℝ), ProbabilityTheory.gaussianPDFReal 0 (1 / (2 * a)).toNNReal x • f x = ∫ (a_1 : ℝ), (√(Real.pi / a))⁻¹ • Real.exp (-a * a_1 ^ 2) • f a_1
  congr 1; ext t; rw [smul_smul,ProbabilityTheory.gaussianPDFReal,Real.coe_toNNReal _ (by positivity)]
  --> t : ℝ
  --> ⊢ ((√(2 * Real.pi * (1 / (2 * a))))⁻¹ * Real.exp (-(t - 0) ^ 2 / (2 * (1 / (2 * a))))) • f t = ((√(Real.pi / a))⁻¹ * Real.exp (-a * t ^ 2)) • f t
  congr 3
  --> ⊢ √(2 * Real.pi * (1 / (2 * a))) = √(Real.pi / a)
  · congr 1; /-> ⊢ 2 * Real.pi * (1 / (2 * a)) = Real.pi / a -/ field_simp
  --> ⊢ -(t - 0) ^ 2 / (2 * (1 / (2 * a))) = -a * t ^ 2
  · field_simp; /-> ⊢ -(t - 0) ^ 2 = -t ^ 2 -/ ring
lemma poin1 {a : ℝ} (ha : 0<a) {f g : ℝ → ℂ} (F : BC f) (G : BC g) (d : ∀ t, HasDerivAt f (g t) t) :
    2*a*(∫ t, ‖f t‖^2 ∂gm a-‖∫ t, f t ∂gm a‖^2) ≤ ∫ t, ‖g t‖^2 ∂gm a := by
  have h := hardy1 ha (f:=fun t => f t-f 0) ⟨F.1.sub continuous_const,let ⟨C,k⟩ := F.2; ⟨C+C,fun t => norm_sub_le_of_le (k _) (k _)⟩⟩ G (fun t => (d t).sub_const _) (by simp)
  --> h : 2 * a * ∫ (t : ℝ), Real.exp (-a * t ^ 2) * ‖f t - f 0‖ ^ 2 ≤ ∫ (t : ℝ), Real.exp (-a * t ^ 2) * ‖g t‖ ^ 2
  trans 2*a*∫ t, ‖f t-f 0‖^2 ∂gm a
  --> ⊢ 2 * a * (∫ (t : ℝ), ‖f t‖ ^ 2 ∂gm a - ‖∫ (t : ℝ), f t ∂gm a‖ ^ 2) ≤ 2 * a * ∫ (t : ℝ), ‖f t - f 0‖ ^ 2 ∂gm a
  · rw [F.var]; gcongr; /-> ⊢ ∫ (t : ℝ), ‖f t‖ ^ 2 ∂gm a - ‖∫ (t : ℝ), f t ∂gm a‖ ^ 2 ≤ ∫ (x : ℝ), ‖f x‖ ^ 2 ∂gm a - ‖∫ (x : ℝ), f x ∂gm a‖ ^ 2 + ‖∫ (x : ℝ), f x ∂gm a - f 0‖ ^ 2 -/ simp
  --> ⊢ 2 * a * ∫ (t : ℝ), ‖f t - f 0‖ ^ 2 ∂gm a ≤ ∫ (t : ℝ), ‖g t‖ ^ 2 ∂gm a
  simp only [gm_int ha,smul_eq_mul]; rw [mul_left_comm]; /-> ⊢ (√(Real.pi / a))⁻¹ * (2 * a * ∫ (t : ℝ), Real.exp (-a * t ^ 2) * ‖f t - f 0‖ ^ 2) ≤ (√(Real.pi / a))⁻¹ * ∫ (t : ℝ), Real.exp (-a * t ^ 2) * ‖g t‖ ^ 2 -/ gcongr
lemma poinS {X : Type} [TopologicalSpace X] [MeasurableSpace X] [OpensMeasurableSpace X] (μ : Measure X) [IsProbabilityMeasure μ]
    {a : ℝ} (ha : 0<a) {f g : ℝ×X → ℂ} (F : BC f) (G : BC g) (d : ∀ t x, HasDerivAt (fun t => f (t,x)) (g (t,x)) t)
    {e : ℝ×X → ℝ} (E : Integrable e ((gm a).prod μ)) (h : ∀ t, 2*a*(∫ x, ‖f (t,x)‖^2 ∂μ-‖∫ x, f (t,x) ∂μ‖^2)≤∫ x, e (t,x) ∂μ) :
    2*a*(∫ p, ‖f p‖^2 ∂(gm a).prod μ-‖∫ p, f p ∂(gm a).prod μ‖^2) ≤ ∫ p, ‖g p‖^2+e p ∂(gm a).prod μ := by
  obtain ⟨C,k⟩ := G.2
  --> C : ℝ;  k : ∀ (x : ℝ × X), ‖g x‖ ≤ C
  have c (t : ℝ) : Continuous fun x : X => (t,x) := by fun_prop
  have h1 := poin1 ha (F.avg μ) (G.avg μ) fun t => (hasDerivAt_integral_of_dominated_loc_of_deriv_le (F:=fun t x => f (t,x)) (F':=fun t x => g (t,x)) (bound:=fun _ => C) Filter.univ_mem (.of_forall fun t => ((F.comp (c t)).int μ).1) ((F.comp (c t)).int μ) ((G.comp (c t)).int μ).1 (.of_forall fun _ _ _ => k _) (integrable_const _) (.of_forall fun _ _ _ => d _ _)).2
  --> h1 : 2 * a * (∫ (t : ℝ), ‖∫ (x : X), f (t, x) ∂μ‖ ^ 2 ∂gm a - ‖∫ (t : ℝ), ∫ (x : X), f (t, x) ∂μ ∂gm a‖ ^ 2) ≤ ∫ (t : ℝ), ‖∫ (x : X), g (t, x) ∂μ‖ ^ 2 ∂gm a
  have h2 := integral_mono ((((F.sq.avg μ).int _).sub' ((F.avg μ).sq.int _)).const_mul (2*a)) E.integral_prod_left h
  --> h2 : ∫ (x : ℝ), 2 * a * (∫ (x_1 : X), ‖f (x, x_1)‖ ^ 2 ∂μ - ‖∫ (x_1 : X), f (x, x_1) ∂μ‖ ^ 2) ∂gm a ≤ ∫ (x : ℝ), ∫ (y : X), e (x, y) ∂μ ∂gm a
  have h3 := integral_mono ((G.avg μ).sq.int (gm a)) ((G.sq.avg μ).int _) fun t => by
    --> t : ℝ  ⊢ ‖∫ (x : X), g (t, x) ∂μ‖ ^ 2 ≤ ∫ (x : X), ‖g (t, x)‖ ^ 2 ∂μ
    have := (G.comp (c t)).var μ (∫ x, g (t,x) ∂μ)
    --> this : ∫ (x : X), ‖g (t, x) - ∫ (x : X), g (t, x) ∂μ‖ ^ 2 ∂μ = ∫ (x : X), ‖g (t, x)‖ ^ 2 ∂μ - ‖∫ (x : X), g (t, x) ∂μ‖ ^ 2 + ‖∫ (x : X), g (t, x) ∂μ - ∫ (x : X), g (t, x) ∂μ‖ ^ 2
    have p : 0≤∫ x, ‖g (t,x)-∫ x, g (t,x) ∂μ‖^2 ∂μ := by positivity
    simpa [this] using p
  --> h3 : ∫ (x : ℝ), ‖∫ (x_1 : X), g (x, x_1) ∂μ‖ ^ 2 ∂gm a ≤ ∫ (x : ℝ), ∫ (x_1 : X), ‖g (x, x_1)‖ ^ 2 ∂μ ∂gm a
  rw [integral_const_mul,integral_sub ((F.sq.avg μ).int _) ((F.avg μ).sq.int _)] at h2
  --> h2 : 2 * a * (∫ (a : ℝ), ∫ (x : X), ‖f (a, x)‖ ^ 2 ∂μ ∂gm a - ∫ (a : ℝ), ‖∫ (x : X), f (a, x) ∂μ‖ ^ 2 ∂gm a) ≤ …
  rw [integral_add (G.sq.int _) E,integral_prod _ E,integral_prod _ (G.sq.int _),integral_prod _ (F.sq.int _),integral_prod _ (F.int _)]
  --> ⊢ 2 * a * (∫ (x : ℝ), ∫ (y : X), ‖f (x, y)‖ ^ 2 ∂μ ∂gm a - ‖∫ (x : ℝ), ∫ (y : X), f (x, y) ∂μ ∂gm a‖ ^ 2) ≤ ∫ (x : ℝ), ∫ (y : X), ‖g (x, y)‖ ^ 2 ∂μ ∂gm a + ∫ (x : ℝ), ∫ (y : X), e (x, y) ∂μ ∂gm a
  linarith
def m3 : ℝ×ℝ×ℝ ≃ᵐ Space := (((MeasurableEquiv.refl ℝ).prodCongr MeasurableEquiv.finTwoArrow.symm).trans (MeasurableEquiv.piFinSuccAbove (fun _ : Fin 3 => ℝ) 0).symm).trans (MeasurableEquiv.toLp 2 _)
lemma m3e (p) : m3 p=V3 p.1 p.2.1 p.2.2 := by ext i; fin_cases i <;> rfl
lemma m3p : MeasurePreserving m3 := (PiLp.volume_preserving_toLp _).comp ((volume_preserving_piFinSuccAbove (fun _ : Fin 3 => ℝ) 0).symm.comp ((MeasurePreserving.id volume).prod (volume_preserving_finTwoArrow ℝ).symm))
lemma gm3 {K : Type} [RCLike K] {a} (h : 0<a) (R) {f : Space → K} (F : BC f) :
    ∫ p, f (V3 p.1 p.2.1 p.2.2+R) ∂(gm a).prod ((gm a).prod (gm a))=(vol a)⁻¹•∫ x, ga a R x•f x := by
  have b : BC fun p : ℝ×ℝ×ℝ => f (V3 p.1 p.2.1 p.2.2+R) := F.comp (by unfold V3; /-> ⊢ Continuous fun p => !₂[p.1, p.2.1, p.2.2] + R -/ fun_prop)
  obtain ⟨C,k⟩ := F.2
  --> C : ℝ;  k : ∀ (x : Space), ‖f x‖ ≤ C
  have i : Integrable (fun p => ga a R (m3 p+R)•f (m3 p+R)) (volume.prod (volume.prod volume)) := m3p.integrable_comp_of_integrable (((gaD h R).int.smul_bdd C F.1.aestronglyMeasurable (.of_forall k)).comp_add_right R)
  rw [← integral_add_right_eq_self _ R,← m3p.integral_comp',Measure.volume_eq_prod,Measure.volume_eq_prod,integral_prod _ i,integral_prod _ (b.int _),gm_int h,← integral_smul,← integral_smul]
  --> ⊢ ∫ (a_1 : ℝ), (√(Real.pi / a))⁻¹ • Real.exp (-a * a_1 ^ 2) • ∫ (y : ℝ × ℝ), f (V3 (a_1, y).1 (a_1, y).2.1 (a_1, y).2.2 + R) ∂(gm a).prod (gm a) = ∫ (a_1 : ℝ), (vol a)⁻¹ • ∫ (y : ℝ × ℝ), ga a R (m3 (a_1, y) + R) • f (m3 (a_1, y) + R) ∂volume.prod volume
  refine integral_congr_ae (i.prod_right_ae.mono fun x j => ?_)
  --> x : ℝ;  j : Integrable (fun y => ga a R (m3 (x, y) + R) • f (m3 (x, y) + R)) (volume.prod volume)
  --> ⊢ (fun a_1 => …) x = (fun a_1 => …) x
  dsimp only; rw [integral_prod _ j,integral_prod _ ((b.comp (Continuous.prodMk_right x)).int _)]
  --> ⊢ (√(Real.pi / a))⁻¹ • Real.exp (-a * x ^ 2) • ∫ (x_1 : ℝ), ∫ (y : ℝ), f (V3 (x, x_1, y).1 (x, x_1, y).2.1 (x, x_1, y).2.2 + R) ∂gm a ∂gm a = (vol a)⁻¹ • ∫ (x_1 : ℝ) (y : ℝ), ga a R (m3 (x, x_1, y) + R) • f (m3 (x, x_1, y) + R)
  simp only [gm_int h,← integral_smul,smul_smul,m3e]
  --> ⊢ ∫ (a_1 : ℝ) (a_2 : ℝ), ((√(Real.pi / a))⁻¹ * (Real.exp (-a * x ^ 2) * ((√(Real.pi / a))⁻¹ * (Real.exp (-a * a_1 ^ 2) * ((√(Real.pi / a))⁻¹ * Real.exp (-a * a_2 ^ 2)))))) • f (V3 x a_1 a_2 + R) = ∫ (a_1 : ℝ) (a_2 : ℝ), ((vol a)⁻¹ * ga a R (V3 x a_1 a_2 + R)) • f (V3 x a_1 a_2 + R)
  congr 1; ext y; congr 1; ext z; congr 1
  --> y z : ℝ
  --> ⊢ (√(Real.pi / a))⁻¹ * (Real.exp (-a * x ^ 2) * ((√(Real.pi / a))⁻¹ * (Real.exp (-a * y ^ 2) * ((√(Real.pi / a))⁻¹ * Real.exp (-a * z ^ 2))))) = (vol a)⁻¹ * ga a R (V3 x y z + R)
  have : ga a R (V3 x y z+R)=Real.exp (-a*x^2)*Real.exp (-a*y^2)*Real.exp (-a*z^2) := by simp [ga,d2,co,V3,← Real.exp_add]; /-> ⊢ -(a * (x ^ 2 + y ^ 2 + z ^ 2)) = -(a * x ^ 2) + -(a * y ^ 2) + -(a * z ^ 2) -/ ring
  have v : vol a=√(Real.pi/a)^2*√(Real.pi/a) := by rw [Real.sq_sqrt (by positivity),vol]
  rw [this,v]; /-> ⊢ … = (√(Real.pi / a) ^ 2 * √(Real.pi / a))⁻¹ * (Real.exp (-a * x ^ 2) * Real.exp (-a * y ^ 2) * Real.exp (-a * z ^ 2)) -/ ring
lemma PD.at {k} {f g : Space → ℂ} (h : PD k f g) (c : ℝ → Space) (e : ∀ s t, c t+(s-t)•ee k=c s) (t) : HasDerivAt (fun t => f (c t)) (g (c t)) t := by
  have := HasDerivAt.comp_sub_const t t (by rw [sub_self]; /-> ⊢ HasDerivAt ?m.35 ?m.36 0 -/ exact h (c t))
  --> this : HasDerivAt (fun x => f (c t + (x - t) • ee k)) (g (c t)) t
  simpa only [e] using this
lemma poin3 {a} (h : 0<a) (R) {f : Space → ℂ} {g : Fin 3 → Space → ℂ} (F : BC f) (G : ∀ k, BC (g k)) (d : ∀ k, PD k f (g k)) :
    2*a*((∫ x, ga a R x*‖f x‖^2)-‖∫ x, ga a R x•f x‖^2/vol a)≤∑ k, ∫ x, ga a R x*‖g k x‖^2 := by
  have c : Continuous fun p : ℝ×ℝ×ℝ => V3 p.1 p.2.1 p.2.2+R := by unfold V3; fun_prop
  have F' := F.comp c; have G' := fun k => (G k).comp c
  --> F' : BC fun y => f (V3 y.1 y.2.1 y.2.2 + R)
  --> G' : ∀ (k : Fin 3), BC fun y => g k (V3 y.1 y.2.1 y.2.2 + R)
  have I := fun k => (G' k).sq.int ((gm a).prod ((gm a).prod (gm a)))
  --> I : ∀ (k : Fin 3), Integrable (fun x => ‖g k (V3 x.1 x.2.1 x.2.2 + R)‖ ^ 2) ((gm a).prod ((gm a).prod (gm a)))
  have := poinS ((gm a).prod (gm a)) h F' (G' 0) (fun t x => (d 0).at (fun t => V3 t x.1 x.2+R) (by intro s t; ext i; fin_cases i <;> simp [V3,ee] <;> ring) t) ((I 1).fun_add (I 2)) fun x =>
    have F' := F'.comp (Continuous.prodMk_right x); have G' := fun k => (G' k).comp (Continuous.prodMk_right x)
    poinS (gm a) h F' (G' 1) (fun t z => (d 1).at (fun t => V3 x t z+R) (by intro s t; ext i; fin_cases i <;> simp [V3,ee] <;> ring) t) ((G' 2).sq.int _) fun y =>
    poin1 h (F'.comp (Continuous.prodMk_right y)) ((G' 2).comp (Continuous.prodMk_right y)) ((d 2).at (fun t => V3 x y t+R) (by intro s t; ext i; /-> x : ℝ;  F' : BC fun y => f (V3 (x, y).1 (x, y).2.1 (x, y).2.2 + R);  G' : ∀ (k : Fin 3), BC fun y => g k (V3 (x, y).1 (x, y).2.1 (x, y).2.2 + R);  y s t : ℝ;  i : Fin 3  ⊢ (V3 x y t + R + (s - t) • ee 2).ofLp i = (V3 x y s + R).ofLp i -/ fin_cases i <;> simp [V3,ee] <;> ring))
  --> this : 2 * a * (∫ (p : ℝ × ℝ × ℝ), ‖f (V3 p.1 p.2.1 p.2.2 + R)‖ ^ 2 ∂(gm a).prod ((gm a).prod (gm a)) - ‖∫ (p : ℝ × ℝ × ℝ), f (V3 p.1 p.2.1 p.2.2 + R) ∂(gm a).prod ((gm a).prod (gm a))‖ ^ 2) ≤ ∫ (p : ℝ × ℝ × ℝ), ‖g 0 (V3 p.1 p.2.1 p.2.2 + R)‖ ^ 2 + (‖g 1 (V3 p.1 p.2.1 p.2.2 + R)‖ ^ 2 + ‖g 2 (V3 p.1 p.2.1 p.2.2 + R)‖ ^ 2) ∂(gm a).prod ((gm a).prod (gm a))
  rw [integral_add (I 0) ((I 1).fun_add (I 2)),integral_add (I 1) (I 2),gm3 h R F,gm3 h R F.sq,gm3 h R (G 0).sq,gm3 h R (G 1).sq,gm3 h R (G 2).sq,norm_smul,mul_pow,Real.norm_eq_abs,sq_abs] at this
  --> this : 2 * a * (((vol a)⁻¹ • ∫ (x : Space), ga a R x • ‖f x‖ ^ 2) - (vol a)⁻¹ ^ 2 * ‖∫ (x : Space), ga a R x • f x‖ ^ 2) ≤ ((vol a)⁻¹ • ∫ (x : Space), ga a R x • ‖g 0 x‖ ^ 2) + (((vol a)⁻¹ • ∫ (x : Space), ga a R x • ‖g 1 x‖ ^ 2) + (vol a)⁻¹ • ∫ (x : Space), ga a R x • ‖g 2 x‖ ^ 2)
  simp only [smul_eq_mul] at this
  --> this : 2 * a * (((vol a)⁻¹ * ∫ (x : Space), ga a R x * ‖f x‖ ^ 2) - …) ≤ ((vol a)⁻¹ * ∫ (x : Space), ga a R x * ‖g 0 x‖ ^ 2) + (((vol a)⁻¹ * ∫ (x : Space), ga a R x * ‖g 1 x‖ ^ 2) + (vol a)⁻¹ * ∫ (x : Space), ga a R x * ‖g 2 x‖ ^ 2)
  rw [Fin.sum_univ_three]; refine le_of_mul_le_mul_left ?_ (inv_pos.2 (volp h))
  --> ⊢ (vol a)⁻¹ * (2 * a * …) ≤ (vol a)⁻¹ * (((∫ (x : Space), ga a R x * ‖g 0 x‖ ^ 2) + ∫ (x : Space), ga a R x * ‖g 1 x‖ ^ 2) + ∫ (x : Space), ga a R x * ‖g 2 x‖ ^ 2)
  linear_combination this
notation "⟪" x ", " y "⟫" => inner ℝ x y
def DSub : Submodule ℝ (Space → ℂ) where
  carrier := {f | Dec f}
  add_mem' := Dec.add
  zero_mem' := Dec.zero
  smul_mem' c _ h := Dec.tm h (.const (c:ℂ))
def DS : Type := DSub
instance : AddCommGroup DS := inferInstanceAs (AddCommGroup DSub)
instance : Module ℝ DS := inferInstanceAs (Module ℝ DSub)
def DS.v (f : DS) : Space → ℂ := Subtype.val f
def DS.mk (f : Space → ℂ) (h : Dec f) : DS := ⟨f,h⟩
lemma DS.d (f : DS) : Dec f.v := Subtype.prop f
@[fun_prop] lemma DS.c (f : DS) : Continuous f.v := f.d.1
@[ext] lemma DS.ext {f g : DS} (h : ∀ x, f.v x=g.v x) : f=g := Subtype.ext (funext h)
@[simp] lemma vmk (f h x) : (DS.mk f h).v x=f x := rfl
@[simp] lemma vadd' (f g : DS) (x) : (f+g).v x=f.v x+g.v x := rfl
@[simp] lemma vsub' (f g : DS) (x) : (f-g).v x=f.v x-g.v x := rfl
@[simp] lemma vneg (f : DS) (x) : (-f).v x= -f.v x := rfl
@[simp] lemma vsmul (c : ℝ) (f : DS) (x) : (c•f).v x=c*f.v x := rfl
@[simp] lemma vzero (x) : (0:DS).v x=0 := rfl
lemma cin (z w : ℂ) : ⟪z,w⟫=z.re*w.re+z.im*w.im := by simp [Complex.inner]; ring
lemma csq (z : ℂ) : ‖z‖^2=z.re^2+z.im^2 := by rw [← real_inner_self_eq_norm_sq,cin]; ring
lemma DS.i (f g : DS) : Dec fun x => ⟪f.v x,g.v x⟫ := (g.d.tm f.d.tame).mono (by fun_prop) fun x => by rw [norm_mul]; /-> ⊢ ‖⟪f.v x, g.v x⟫‖ ≤ ‖f.v x‖ * ‖g.v x‖ -/ exact norm_inner_le_norm _ _
lemma DS.s (f : DS) : Dec fun x => ‖f.v x‖^2 := (f.i f).cg fun _ => real_inner_self_eq_norm_sq _
@[reducible] def dcore : InnerProductSpace.Core ℝ DS where
  inner f g := ∫ x, ⟪f.v x,g.v x⟫
  conj_inner_symm f g := by simp only [conj_trivial,real_inner_comm]
  re_inner_nonneg f := integral_nonneg fun _ => real_inner_self_nonneg
  add_left f g h := by simp only [vadd',inner_add_left]; /-> ⊢ ∫ (x : Space), ⟪f.v x, h.v x⟫ + ⟪g.v x, h.v x⟫ = (∫ (x : Space), ⟪f.v x, h.v x⟫) + ∫ (x : Space), ⟪g.v x, h.v x⟫ -/ exact integral_add (f.i h).int (g.i h).int
  smul_left f g c := by simp only [conj_trivial,← integral_const_mul]; congr 1; ext x; /-> x : Space  ⊢ ⟪(c • f).v x, g.v x⟫ = c * ⟪f.v x, g.v x⟫ -/ exact real_inner_smul_left (f.v x) _ c
  definite f h := by
    --> ⊢ f = 0
    have := ((f.i f).1.ae_eq_iff_eq volume continuous_zero).1 ((integral_eq_zero_iff_of_nonneg (fun _ => real_inner_self_nonneg) (f.i f).int).1 h)
    --> this : (fun x => ⟪f.v x, f.v x⟫) = 0
    ext x; /-> x : Space  ⊢ f.v x = DS.v 0 x -/ exact inner_self_eq_zero.1 (congrFun this x)
instance : NormedAddCommGroup DS := @InnerProductSpace.Core.toNormedAddCommGroup ℝ DS _ _ _ dcore
instance : InnerProductSpace ℝ DS := InnerProductSpace.ofCore dcore.toCore
lemma ipd (f g : DS) : ⟪f,g⟫=∫ x, ⟪f.v x,g.v x⟫ := rfl
lemma nd (f : DS) : ‖f‖^2=∫ x, ‖f.v x‖^2 := by simp only [← real_inner_self_eq_norm_sq,ipd]
def muc {V : Space → ℂ} (h : Tame V) : DS →ₗ[ℝ] DS where
  toFun f := .mk _ (f.d.tm h)
  map_add' f g := by ext; simp; /-> x✝ : Space  ⊢ V x✝ * (f.v x✝ + g.v x✝) = V x✝ * f.v x✝ + V x✝ * g.v x✝ -/ ring
  map_smul' c f := by ext; simp; /-> x✝ : Space  ⊢ V x✝ * (↑c * f.v x✝) = ↑c * (V x✝ * f.v x✝) -/ ring
@[simp] lemma vmuc {V} (h : Tame V) (f x) : (muc h f).v x=V x*f.v x := rfl
def mu {V : Space → ℝ} (h : Tame V) := muc h.ofReal
@[simp] lemma vmu {V} (h : Tame V) (f x) : (mu h f).v x=V x*f.v x := rfl
def JJ := muc (.const Complex.I)
@[simp] lemma vJ (f x) : (JJ f).v x=Complex.I*f.v x := rfl
lemma Jl (f g) : ⟪JJ f,g⟫= -⟪f,JJ g⟫ := by simp only [ipd,cin,← integral_neg]; congr 1; ext; /-> x✝ : Space  ⊢ ((JJ f).v x✝).re * (g.v x✝).re + ((JJ f).v x✝).im * (g.v x✝).im = -((f.v x✝).re * ((JJ g).v x✝).re + (f.v x✝).im * ((JJ g).v x✝).im) -/ simp <;> ring
lemma JJi (f g) : ⟪JJ f,JJ g⟫=⟪f,g⟫ := by simp only [ipd,cin]; congr 1; ext; /-> x✝ : Space  ⊢ ((JJ f).v x✝).re * ((JJ g).v x✝).re + ((JJ f).v x✝).im * ((JJ g).v x✝).im = (f.v x✝).re * (g.v x✝).re + (f.v x✝).im * (g.v x✝).im -/ simp <;> ring
lemma Jn (f) : ‖JJ f‖^2=‖f‖^2 := by simp [nd]
lemma muJ {V} (h : Tame V) (f) : mu h (JJ f)=JJ (mu h f) := by ext; simp; /-> x✝ : Space  ⊢ ↑(V x✝) * (Complex.I * f.v x✝) = Complex.I * (↑(V x✝) * f.v x✝) -/ ring
lemma mui {V} (h : Tame V) (f g : DS) : ⟪f,mu h g⟫=∫ x, V x*⟪f.v x,g.v x⟫ := by simp only [ipd,cin]; congr 1; ext; simp; /-> x✝ : Space  ⊢ (f.v x✝).re * (V x✝ * (g.v x✝).re) + (f.v x✝).im * (V x✝ * (g.v x✝).im) = V x✝ * ((f.v x✝).re * (g.v x✝).re + (f.v x✝).im * (g.v x✝).im) -/ ring
lemma mus {V} (h : Tame V) (f g : DS) : ⟪mu h f,g⟫=⟪f,mu h g⟫ := by simp only [ipd,cin]; congr 1; ext; simp; /-> x✝ : Space  ⊢ V x✝ * (f.v x✝).re * (g.v x✝).re + V x✝ * (f.v x✝).im * (g.v x✝).im = (f.v x✝).re * (V x✝ * (g.v x✝).re) + (f.v x✝).im * (V x✝ * (g.v x✝).im) -/ ring
def QQ (V : Space → ℝ) (f : DS) := ∫ x, V x*‖f.v x‖^2
section
variable {V W : Space → ℝ}
lemma Qi (h : Tame V) (f) : QQ V f=⟪f,mu h f⟫ := by simp only [mui,real_inner_self_eq_norm_sq,QQ]
lemma Qm (e : ∀ x, V x≤W x) (h : Tame V) (k : Tame W) (f) : QQ V f≤QQ W f := integral_mono (f.s.tm h).int (f.s.tm k).int fun x => by dsimp only; /-> ⊢ V x * ‖f.v x‖ ^ 2 ≤ W x * ‖f.v x‖ ^ 2 -/ grw [e]
lemma Qa (h : Tame V) (k : Tame W) (f) : QQ (fun x => V x+W x) f=QQ V f+QQ W f := by simp only [QQ,add_mul]; /-> ⊢ ∫ (x : Space), V x * ‖f.v x‖ ^ 2 + W x * ‖f.v x‖ ^ 2 = (∫ (x : Space), V x * ‖f.v x‖ ^ 2) + ∫ (x : Space), W x * ‖f.v x‖ ^ 2 -/ exact integral_add (f.s.tm h).int (f.s.tm k).int
lemma Qc (c f) : QQ (fun x => c*V x) f=c*QQ V f := by simp only [QQ,mul_assoc,integral_const_mul]
lemma Qk (c f) : QQ (fun _ => c) f=c*‖f‖^2 := by simp only [QQ,nd,integral_const_mul]
lemma Qp (e : ∀ x, 0≤V x) (f) : 0≤QQ V f := integral_nonneg fun x => mul_nonneg (e x) (sq_nonneg _)
lemma Qs {ι} (s : Finset ι) {V : ι → Space → ℝ} (h : ∀ i, Tame (V i)) (f) : QQ (fun x => ∑ i∈s, V i x) f=∑ i∈s, QQ (V i) f := by
  simp only [QQ,sum_mul]; /-> ⊢ ∫ (x : Space), ∑ i ∈ s, V i x * ‖f.v x‖ ^ 2 = ∑ i ∈ s, ∫ (x : Space), V i x * ‖f.v x‖ ^ 2 -/ exact integral_finset_sum _ fun i _ => (f.s.tm (h i)).int
end
def AA (x : Space) : Space := V3 (-0.105*co 1 x) (0.105*co 0 x) 0
@[fun_prop] lemma AAT (k) : Tame fun x => co k (AA x) := by fin_cases k <;> simp [AA] <;> fun_prop
def Gr (k : Fin 3) (f g : DS) := PD k f.v fun x => g.v x-Complex.I*co k (AA x)*f.v x
def Grad (f : DS) (g : Fin 3 → DS) := ∀ k, Gr k f (g k)
def TT (g : Fin 3 → DS) := (∑ k, ‖g k‖^2)/2
lemma TTp (g) : 0≤TT g := by unfold TT; /-> ⊢ 0 ≤ (∑ k, ‖g k‖ ^ 2) / 2 -/ positivity
section
variable {k : Fin 3} {f g u w : DS}
lemma Gr.add (h : Gr k f g) (j : Gr k u w) : Gr k (f+u) (g+w) := (PD.add h j).cg fun x => by simp; /-> ⊢ g.v x - Complex.I * ↑(co k (AA x)) * f.v x + (w.v x - Complex.I * ↑(co k (AA x)) * u.v x) = g.v x + w.v x - Complex.I * ↑(co k (AA x)) * (f.v x + u.v x) -/ ring
lemma Gr.sub (h : Gr k f g) (j : Gr k u w) : Gr k (f-u) (g-w) := (PD.sub h j).cg fun x => by simp; /-> ⊢ g.v x - Complex.I * ↑(co k (AA x)) * f.v x - (w.v x - Complex.I * ↑(co k (AA x)) * u.v x) = g.v x - w.v x - Complex.I * ↑(co k (AA x)) * (f.v x - u.v x) -/ ring
lemma Gr.smul (h : Gr k f g) (c : ℝ) : Gr k (c•f) (c•g) := (PD.cm h (c:ℂ)).cg fun x => by simp; /-> ⊢ ↑c * (g.v x - Complex.I * ↑(co k (AA x)) * f.v x) = ↑c * g.v x - Complex.I * ↑(co k (AA x)) * (↑c * f.v x) -/ ring
lemma Gr.J (h : Gr k f g) : Gr k (JJ f) (JJ g) := (PD.cm h Complex.I).cg fun x => by simp only [vJ]; /-> ⊢ Complex.I * (g.v x - Complex.I * ↑(co k (AA x)) * f.v x) = Complex.I * g.v x - Complex.I * ↑(co k (AA x)) * (Complex.I * f.v x) -/ ring
lemma Gr.ibp (h : Gr k f g) (j : Gr k u w) : ⟪f,w⟫+⟪g,u⟫=0 := by
  rw [ipd,ipd,← integral_add (f.i w).int (g.i u).int]
  --> ⊢ ∫ (a : Space), ⟪f.v a, w.v a⟫ + ⟪g.v a, u.v a⟫ = 0
  refine PD.zero (k:=k) (fun x => ((h x).inner ℝ (j x)).congr_deriv ?_) (f.i u) ((f.i w).add (g.i u))
  --> x : Space
  --> ⊢ ⟪f.v (x + 0 • ee k), (fun x => w.v x - Complex.I * ↑(co k (AA x)) * u.v x) x⟫ + ⟪(fun x => g.v x - Complex.I * ↑(co k (AA x)) * f.v x) x, u.v (x + 0 • ee k)⟫ = ⟪f.v x, w.v x⟫ + ⟪g.v x, u.v x⟫
  simp only [cin]; simp; /-> ⊢ (f.v x).re * ((w.v x).re + co k (AA x) * (u.v x).im) + (f.v x).im * ((w.v x).im - co k (AA x) * (u.v x).re) + (((g.v x).re + co k (AA x) * (f.v x).im) * (u.v x).re + ((g.v x).im - co k (AA x) * (f.v x).re) * (u.v x).im) = (f.v x).re * (w.v x).re + (f.v x).im * (w.v x).im + ((g.v x).re * (u.v x).re + (g.v x).im * (u.v x).im) -/ ring
lemma Gr.barta (h : Gr k f g) {F G V W : Space → ℝ} (d : PD k F G) (a : Tame F) (b : Tame G) (v : Tame V) (w : Tame W)
    (p : ∀ x, 0<W x) (e : ∀ x, V x≤G x-F x^2/W x) : QQ V f≤QQ W g := by
  have D := (f.s.tm b).add (((f.i g).tm (.const 2)).tm a)
  --> D : Dec fun x => G x * ‖f.v x‖ ^ 2 + F x * (2 * ⟪f.v x, g.v x⟫)
  have z := PD.zero (k:=k) (fun x => ((d x).fun_mul (h x).norm_sq).congr_deriv (by simp only [cin,csq]; simp [-mul_eq_mul_left_iff]; ring)) (f.s.tm a) D
  --> z : ∫ (x : Space), G x * ‖f.v x‖ ^ 2 + F x * (2 * ⟪f.v x, g.v x⟫) = 0
  rw [← add_zero (QQ W g),← z,QQ,QQ,← integral_add (g.s.tm w).int D.int]
  --> ⊢ ∫ (x : Space), V x * ‖f.v x‖ ^ 2 ≤ ∫ (a : Space), W a * ‖g.v a‖ ^ 2 + (G a * ‖f.v a‖ ^ 2 + F a * (2 * ⟪f.v a, g.v a⟫))
  refine integral_mono (f.s.tm v).int ((g.s.tm w).add D).int fun x => ?_
  --> x : Space  ⊢ V x * ‖f.v x‖ ^ 2 ≤ W x * ‖g.v x‖ ^ 2 + (G x * ‖f.v x‖ ^ 2 + F x * (2 * ⟪f.v x, g.v x⟫))
  dsimp only; grw [e x]; have := p x
  --> this : 0 < W x
  --> ⊢ (G x - F x ^ 2 / W x) * ‖f.v x‖ ^ 2 ≤ W x * ‖g.v x‖ ^ 2 + (G x * ‖f.v x‖ ^ 2 + F x * (2 * ⟪f.v x, g.v x⟫))
  rw [← sub_nonneg]; refine (by positivity : 0≤W x*‖g.v x+(F x/W x)•f.v x‖^2).trans_eq ?_
  --> ⊢ W x * ‖g.v x + (F x / W x) • f.v x‖ ^ 2 = … - (G x - F x ^ 2 / W x) * ‖f.v x‖ ^ 2
  rw [norm_add_sq_real,real_inner_smul_right,norm_smul,mul_pow,Real.norm_eq_abs,sq_abs,real_inner_comm]; field_simp; /-> ⊢ W x * (W x * ‖g.v x‖ ^ 2 + 2 * F x * ⟪f.v x, g.v x⟫) + F x ^ 2 * ‖f.v x‖ ^ 2 = W x * (W x * ‖g.v x‖ ^ 2 + (‖f.v x‖ ^ 2 * G x + 2 * F x * ⟪f.v x, g.v x⟫)) - ‖f.v x‖ ^ 2 * (W x * G x - F x ^ 2) -/ ring
end
lemma d2T (R) : Tame fun x => d2 x R := by unfold d2; /-> ⊢ Tame fun x => (co 0 x - co 0 R) ^ 2 + (co 1 x - co 1 R) ^ 2 + (co 2 x - co 2 R) ^ 2 -/ fun_prop
lemma hT {e : ℝ} (h : 0<e) (R) : Tame fun x => (d2 x R+e)⁻¹ :=
  ⟨((d2T R).1.add continuous_const).inv₀ fun x => (add_pos_of_nonneg_of_pos (d2p x R) h).ne',e⁻¹,0,fun x => by
    --> ⊢ ‖(fun x => (d2 x R + e)⁻¹) x‖ ≤ e⁻¹ * (1 + ‖x‖) ^ 0
    have := d2p x R; rw [Real.norm_of_nonneg (by positivity),pow_zero,mul_one]; /-> this : 0 ≤ d2 x R  ⊢ (fun x => (d2 x R + e)⁻¹) x ≤ e⁻¹ -/ exact inv_anti₀ h (by linarith)⟩
lemma hardy {f g} (G : Grad f g) {e : ℝ} (h : 0<e) (R) : QQ (fun x => (d2 x R+e)⁻¹) f≤8*TT g := by
  have p (x) : 0<d2 x R+e := by linarith [d2p x R]
  have t := hT h R
  --> t : Tame fun x => (d2 x R + e)⁻¹
  set w := fun x => (d2 x R+e)⁻¹ with hw
  --> ⊢ QQ w f ≤ 8 * TT g
  have d (k) : PD k w fun x => -2*(co k x-co k R)*w x^2 := fun x => (((pd_d2 k R x).add_const e).fun_inv (p _).ne').congr_deriv (by simp [hw]; /-> k : Fin 3;  x : Space  ⊢ -(2 * (co k x - co k R)) / (d2 x R + e) ^ 2 = -(2 * (co k x - co k R) * ((d2 x R + e) ^ 2)⁻¹) -/ ring)
  clear_value w
  have b (k) := (G k).barta (V:=fun x => 2*w x-5*(co k x-co k R)^2*w x^2) (W:=fun _ => 4) (((PD.y (co k R)).mul (d k)).cm 2) (by fun_prop) (by fun_prop) (by fun_prop) (by fun_prop) (by simp) fun x => le_of_eq (by ring)
  --> b : ∀ (k : Fin 3), QQ (fun x => 2 * w x - 5 * (co k x - co k R) ^ 2 * w x ^ 2) f ≤ QQ (fun x => 4) (g k)
  have := sum_le_sum (s:=univ) fun k _ => b k
  --> this : ∑ i, QQ (fun x => 2 * w x - 5 * (co i x - co i R) ^ 2 * w x ^ 2) f ≤ ∑ i, QQ (fun x => 4) (g i)
  rw [← Qs _ (by fun_prop)] at this; simp only [Qk,← mul_sum] at this
  --> this : QQ (fun x => ∑ i, (2 * w x - 5 * (co i x - co i R) ^ 2 * w x ^ 2)) f ≤ 4 * ∑ i, ‖g i‖ ^ 2
  refine (Qm (fun x => ?_) t (.sum fun _ _ => by fun_prop) f).trans (this.trans_eq (by unfold TT; /-> ⊢ 4 * ∑ i, ‖g i‖ ^ 2 = 8 * ((∑ k, ‖g k‖ ^ 2) / 2) -/ ring))
  --> x : Space  ⊢ w x ≤ ∑ i, (2 * w x - 5 * (co i x - co i R) ^ 2 * w x ^ 2)
  have a : w x*(d2 x R+e)=1 := by simp [hw,(p x).ne']
  have b : 0≤e*w x^2 := by positivity
  rw [Fin.sum_univ_three]; unfold d2 at a; /-> a : w x * ((co 0 x - co 0 R) ^ 2 + (co 1 x - co 1 R) ^ 2 + (co 2 x - co 2 R) ^ 2 + e) = 1  ⊢ w x ≤ 2 * w x - 5 * (co 0 x - co 0 R) ^ 2 * w x ^ 2 + (2 * w x - 5 * (co 1 x - co 1 R) ^ 2 * w x ^ 2) + (2 * w x - 5 * (co 2 x - co 2 R) ^ 2 * w x ^ 2) -/ linear_combination 5*w x*a+5*b
lemma hardyG {f g} (G : Grad f g) {a : ℝ} (h : 0<a) (R) : QQ (ga a R) f≤3/a*TT g := by
  have e : 0<0.01/a := by positivity
  refine (Qm (W:=fun x => 3/(8*a)*(d2 x R+0.01/a)⁻¹) (fun x => ?_) (gaT h.le R) ((Tame.const _).mul (hT e R)) f).trans ?_
  --> x : Space  ⊢ ga a R x ≤ 3 / (8 * a) * (d2 x R + 1e-2 / a)⁻¹
  · have p := d2p x R
    --> p : 0 ≤ d2 x R
    have : (a*d2 x R+0.01)*(8/3)≤Real.exp (a*d2 x R) := by
      have e1 := Real.add_one_le_exp (a*d2 x R-0.99); have e2 := Real.add_one_le_exp (-0.01); have e3 := Real.exp_one_gt_d9
      --> e1 : a * d2 x R - 0.99 + 1 ≤ Real.exp (a * d2 x R - 0.99);  e2 : -1e-2 + 1 ≤ Real.exp (-1e-2)
      --> e3 : 2.7182818283 < Real.exp 1
      rw [show Real.exp (a*d2 x R)=Real.exp (a*d2 x R-0.99)*(Real.exp (-0.01)*Real.exp 1) by simp only [← Real.exp_add]; congr 1; /-> ⊢ a * d2 x R = a * d2 x R - 0.99 + (-1e-2 + 1) -/ ring]
      --> ⊢ (a * d2 x R + 1e-2) * (8 / 3) ≤ Real.exp (a * d2 x R - 0.99) * (Real.exp (-1e-2) * Real.exp 1)
      exact mul_le_mul (by linarith) (by nlinarith) (by norm_num) (by positivity)
    rw [ga,neg_mul,Real.exp_neg]; /-> ⊢ (Real.exp (a * d2 x R))⁻¹ ≤ 3 / (8 * a) * (d2 x R + 1e-2 / a)⁻¹ -/ exact (inv_anti₀ (by positivity) this).trans_eq (by field_simp)
  --> ⊢ QQ (fun x => 3 / (8 * a) * (d2 x R + 1e-2 / a)⁻¹) f ≤ 3 / a * TT g
  · rw [Qc]; grw [hardy G e]; /-> ⊢ 3 / (8 * a) * (8 * TT g) ≤ 3 / a * TT g -/ exact le_of_eq (by ring)
/-- two commuting derivatives give the Landau bound -/
def Lan (f : DS) (g : Fin 3 → DS) := Grad f g ∧ ∃ p q, Gr 0 (g 1) p ∧ Gr 1 (g 0) q ∧ p=q+(0.21:ℝ)•JJ f
lemma Lan.add {f g u w} (h : Lan f g) (j : Lan u w) : Lan (f+u) (g+w) := by
  obtain ⟨a,p,q,b,c,rfl⟩ := h; obtain ⟨a',p,q,b',c',rfl⟩ := j
  --> a : Grad f g;  c : Gr 1 (g 0) q✝;  b : Gr 0 (g 1) (q✝ + 0.21 • JJ f);  a' : Grad u w;  q : DS
  --> c' : Gr 1 (w 0) q;  b' : Gr 0 (w 1) (q + 0.21 • JJ u)
  exact ⟨fun k => (a k).add (a' k),_,_,b.add b',c.add c',by rw [map_add]; /-> ⊢ q✝ + 0.21 • JJ f + (q + 0.21 • JJ u) = q✝ + q + 0.21 • (JJ f + JJ u) -/ module⟩
lemma Lan.smul {f g} (h : Lan f g) (r : ℝ) : Lan (r•f) (r•g) := by
  obtain ⟨a,p,q,b,c,rfl⟩ := h
  --> a : Grad f g;  q : DS;  c : Gr 1 (g 0) q;  b : Gr 0 (g 1) (q + 0.21 • JJ f)
  exact ⟨fun k => (a k).smul r,_,_,b.smul r,c.smul r,by rw [map_smul]; /-> ⊢ r • (q + 0.21 • JJ f) = r • q + 0.21 • r • JJ f -/ module⟩
lemma Lan.J {f g} (h : Lan f g) : Lan (JJ f) fun k => JJ (g k) := by
  obtain ⟨a,p,q,b,c,rfl⟩ := h
  --> a : Grad f g;  q : DS;  c : Gr 1 (g 0) q;  b : Gr 0 (g 1) (q + 0.21 • JJ f)
  exact ⟨fun k => (a k).J,_,_,b.J,c.J,by simp⟩
lemma Lan.bd {f g} (h : Lan f g) : 0.105*‖f‖^2≤TT g := by
  obtain ⟨a,p,q,b,c,rfl⟩ := h
  --> a : Grad f g;  q : DS;  c : Gr 1 (g 0) q;  b : Gr 0 (g 1) (q + 0.21 • JJ f)
  have x := (a 0).J.ibp b; have y := (a 1).J.ibp c
  --> x : ⟪JJ f, q + 0.21 • JJ f⟫ + ⟪JJ (g 0), g 1⟫ = 0;  y : ⟪JJ f, q⟫ + ⟪JJ (g 1), g 0⟫ = 0
  rw [inner_add_right,real_inner_smul_right,real_inner_self_eq_norm_sq,Jn] at x
  --> x : ⟪JJ f, q⟫ + 0.21 * ‖f‖ ^ 2 + ⟪JJ (g 0), g 1⟫ = 0
  rw [Jl (g 1),real_inner_comm _ (g 1)] at y
  --> y : ⟪JJ f, q⟫ + -⟪JJ (g 0), g 1⟫ = 0
  have := sq_nonneg ‖JJ (g 0)+g 1‖
  --> this : 0 ≤ ‖JJ (g 0) + g 1‖ ^ 2
  rw [norm_add_sq_real,Jn] at this; rw [TT,Fin.sum_univ_three]; /-> this : 0 ≤ ‖g 0‖ ^ 2 + 2 * ⟪JJ (g 0), g 1⟫ + ‖g 1‖ ^ 2  ⊢ 0.105 * ‖f‖ ^ 2 ≤ (‖g 0‖ ^ 2 + ‖g 1‖ ^ 2 + ‖g 2‖ ^ 2) / 2 -/ linarith [sq_nonneg ‖g 2‖]
def Lap (u t : DS) := ∃ w z : Fin 3 → DS, Lan u w ∧ (∀ k, Gr k (w k) (z k)) ∧ t=(-1/2:ℝ)•∑ k, z k
lemma Lap.add {u t v s} (h : Lap u t) (j : Lap v s) : Lap (u+v) (t+s) := by
  obtain ⟨w,z,a,b,rfl⟩ := h; obtain ⟨w,z,c,d,rfl⟩ := j
  --> w✝ z✝ : Fin 3 → DS;  a : Lan u w✝;  b : ∀ (k : Fin 3), Gr k (w✝ k) (z✝ k);  w z : Fin 3 → DS
  --> c : Lan v w;  d : ∀ (k : Fin 3), Gr k (w k) (z k)
  --> ⊢ Lap (u + v) ((-1 / 2) • ∑ k, z✝ k + (-1 / 2) • ∑ k, z k)
  exact ⟨_,_,a.add c,fun k => (b k).add (d k),by simp [sum_add_distrib]⟩
lemma Lap.smul {u t} (h : Lap u t) (r : ℝ) : Lap (r•u) (r•t) := by
  obtain ⟨w,z,a,b,rfl⟩ := h
  --> w z : Fin 3 → DS;  a : Lan u w;  b : ∀ (k : Fin 3), Gr k (w k) (z k)
  --> ⊢ Lap (r • u) (r • (-1 / 2) • ∑ k, z k)
  exact ⟨_,_,a.smul r,fun k => (b k).smul r,by rw [← smul_sum,smul_comm]⟩
lemma Lap.J {u t} (h : Lap u t) : Lap (JJ u) (JJ t) := by
  obtain ⟨w,z,a,b,rfl⟩ := h
  --> w z : Fin 3 → DS;  a : Lan u w;  b : ∀ (k : Fin 3), Gr k (w k) (z k)
  --> ⊢ Lap (JJ u) (JJ ((-1 / 2) • ∑ k, z k))
  exact ⟨_,_,a.J,fun k => (b k).J,by simp⟩
def lc (n : ℕ) (c : ℕ → ℝ) (F : ℕ → DS) := ∑ i∈range n, c i•F i
lemma Lap.lc {u t : ℕ → DS} (h : ∀ i, Lap (u i) (t i)) (n c) : Lap (lc n c u) (lc n c t) := by
  unfold _root_.lc; induction n with
  --> ⊢ Lap (∑ i ∈ range 0, c i • u i) (∑ i ∈ range 0, c i • t i)
  | zero => simpa using (h 0).smul 0
  --> i : Lap (∑ i ∈ range n, c i • u i) (∑ i ∈ range n, c i • t i)
  --> ⊢ Lap (∑ i ∈ range (n + 1), c i • u i) (∑ i ∈ range (n + 1), c i • t i)
  | succ n i => simpa only [sum_range_succ] using i.add ((h n).smul _)
lemma Lap.sh {u t f g} (h : Lap u t) (G : Lan f g) : ∃ r, Lan (f-u) r ∧ TT r=TT g-2*⟪t,f⟫+⟪u,t⟫ := by
  obtain ⟨w,z,a,b,rfl⟩ := h
  --> w z : Fin 3 → DS;  a : Lan u w;  b : ∀ (k : Fin 3), Gr k (w k) (z k)
  --> ⊢ ∃ r, Lan (f - u) r ∧ TT r = TT g - 2 * ⟪(-1 / 2) • ∑ k, z k, f⟫ + ⟪u, (-1 / 2) • ∑ k, z k⟫
  refine ⟨g-w,by simpa [sub_eq_add_neg] using G.add (a.smul (-1)),?_⟩
  --> ⊢ TT (g - w) = TT g - 2 * ⟪(-1 / 2) • ∑ k, z k, f⟫ + ⟪u, (-1 / 2) • ∑ k, z k⟫
  have x := fun k => (G.1 k).ibp (b k); have y := fun k => (a.1 k).ibp (b k)
  --> x : ∀ (k : Fin 3), ⟪f, z k⟫ + ⟪g k, w k⟫ = 0;  y : ∀ (k : Fin 3), ⟪u, z k⟫ + ⟪w k, w k⟫ = 0
  rw [real_inner_comm f]
  --> ⊢ TT (g - w) = TT g - 2 * ⟪f, (-1 / 2) • ∑ k, z k⟫ + ⟪u, (-1 / 2) • ∑ k, z k⟫
  simp only [TT,Fin.sum_univ_three,Pi.sub_apply,norm_sub_sq_real,real_inner_smul_right,inner_add_right,real_inner_self_eq_norm_sq] at *
  --> y : ∀ (k : Fin 3), ⟪u, z k⟫ + ‖w k‖ ^ 2 = 0
  --> ⊢ (‖g 0‖ ^ 2 - 2 * ⟪g 0, w 0⟫ + ‖w 0‖ ^ 2 + (‖g 1‖ ^ 2 - 2 * ⟪g 1, w 1⟫ + ‖w 1‖ ^ 2) + (‖g 2‖ ^ 2 - 2 * ⟪g 2, w 2⟫ + ‖w 2‖ ^ 2)) / 2 = (‖g 0‖ ^ 2 + ‖g 1‖ ^ 2 + ‖g 2‖ ^ 2) / 2 - 2 * (-1 / 2 * (⟪f, z 0⟫ + ⟪f, z 1⟫ + ⟪f, z 2⟫)) + -1 / 2 * (⟪u, z 0⟫ + ⟪u, z 1⟫ + ⟪u, z 2⟫)
  linarith [x 0,x 1,x 2,y 0,y 1,y 2]
lemma pd_fd {f : Space → ℂ} (h : Differentiable ℝ f) (k) : PD k f fun x => fderiv ℝ f x (ee k) := fun x => (h x).hasFDerivAt.hasLineDerivAt _
lemma pd_A (j k) : PD j (fun x => co k (AA x)) fun _ => ![![0,0.105,0],![-0.105,0,0],![0,0,0]] j k := by
  fin_cases k
  --> ⊢ PD j (fun x => co ((fun i => i) ⟨0, ⋯⟩) (AA x)) fun x => … j ((fun i => i) ⟨0, ⋯⟩)
  · exact ((PD.co 1).cm (-0.105)).cg (by fin_cases j <;> simp)
  --> ⊢ PD j (fun x => co ((fun i => i) ⟨1, ⋯⟩) (AA x)) fun x => … j ((fun i => i) ⟨1, ⋯⟩)
  · exact ((PD.co 0).cm 0.105).cg (by fin_cases j <;> simp)
  --> ⊢ PD j (fun x => co ((fun i => i) ⟨2, ⋯⟩) (AA x)) fun x => … j ((fun i => i) ⟨2, ⋯⟩)
  · exact (PD.const 0).cg (by fin_cases j <;> simp)
lemma lanC {f : Space → ℂ} (h : ContDiff ℝ (⊤:ℕ∞) f) (s : HasCompactSupport f) : ∃ F G, Lan F G ∧ F.v=f ∧ ∀ k x, (G k).v x=fderiv ℝ f x (ee k)+Complex.I*co k (AA x)*f x := by
  let D (k) (f : Space → ℂ) := fun x => fderiv ℝ f x (ee k)
  have c {f : Space → ℂ} (h : ContDiff ℝ (⊤:ℕ∞) f) (k) : ContDiff ℝ (⊤:ℕ∞) (D k f) := (h.fderiv_right (by simp)).clm_apply contDiff_const
  have p {f : Space → ℂ} (h : ContDiff ℝ (⊤:ℕ∞) f) (k) : PD k f (D k f) := pd_fd (h.differentiable (by simp)) k
  let F := DS.mk f (.cs h.continuous s)
  let F1 (k) := DS.mk (D k f) (.cs (c h k).continuous (s.fderiv_apply ℝ _))
  let F2 (j k) := DS.mk (D j (D k f)) (.cs (c (c h k) j).continuous ((s.fderiv_apply ℝ _).fderiv_apply ℝ _))
  let G (k) := F1 k+JJ (mu (AAT k) F)
  have q (j k) : Gr j (G k) (F2 j k+JJ ((![![0,0.105,0],![-0.105,0,0],![0,0,0]] j k:ℝ)•F+mu (AAT k) (F1 j)+mu (AAT j) (G k))) :=
    ((p (c h k) j).add (((pd_A j k).ofReal.mul (p h j)).cm Complex.I)).cg fun x => by simp only [vadd',vJ,vmu,vsmul,F2,F1,F,vmk]; /-> j k : Fin 3;  x : Space  ⊢ D j (D k f) x + Complex.I * (↑(![![0, 0.105, 0], ![-0.105, 0, 0], ![0, 0, 0]] j k) * f x + ↑(co k (AA x)) * D j f x) = D j (D k f) x + Complex.I * (↑(![![0, 0.105, 0], ![-0.105, 0, 0], ![0, 0, 0]] j k) * f x + ↑(co k (AA x)) * D j f x + ↑(co j (AA x)) * (G k).v x) - Complex.I * ↑(co j (AA x)) * (G k).v x -/ ring
  refine ⟨F,G,⟨fun k => (p h k).cg fun x => by simp [G,F1,mul_assoc],_,_,q 0 1,q 1 0,?_⟩,rfl,fun k x => by simp [G,F1,F,D,mul_assoc]⟩
  --> ⊢ F2 0 1 + JJ (![![0, 0.105, 0], ![-0.105, 0, 0], ![0, 0, 0]] 0 1 • F + (mu ⋯) (F1 0) + (mu ⋯) (G 1)) = F2 1 0 + JJ (![![0, 0.105, 0], ![-0.105, 0, 0], ![0, 0, 0]] 1 0 • F + (mu ⋯) (F1 1) + (mu ⋯) (G 0)) + 0.21 • JJ F
  ext x
  --> x : Space  ⊢ (F2 0 1 + …).v x = (… + 0.21 • JJ F).v x
  have : D 0 (D 1 f) x=D 1 (D 0 f) x := by
    have d := ((h.fderiv_right (m:=(⊤:ℕ∞)) (by simp)).differentiable (by simp)) x
    --> d : DifferentiableAt ℝ (fderiv ℝ f) x
    simpa [D,fderiv_clm_apply d] using (h.contDiffAt (x:=x)).isSymmSndFDerivAt (by simp; exact WithTop.coe_le_coe.2 le_top) (ee 0) (ee 1)
  simp [G,F2,this]; ring
structure Pr where
  a : ℝ
  R : Space
  p : 0<a
def Pr.K (p : Pr) := V3 (0.105*co 1 p.R) (-0.105*co 0 p.R) 0
def Pr.f (p : Pr) : DS := .mk _ (cgD p.p p.R p.K)
def al (a : ℝ) : Fin 3 → ℝ := ![0.0055125-2*a*a,0.0055125-2*a*a,-2*a*a]
def Pr.t (p : Pr) : DS := mu (V:=fun x => ∑ k, (p.a+al p.a k*(co k x-co k p.R)^2)) (.sum fun _ _ => by fun_prop) p.f
lemma Pr.lap (p : Pr) : Lap p.f p.t := by
  let L (k) := fun x => (-2*p.a:ℂ)*(co k x-co k p.R)+Complex.I*(co k p.K+co k (AA x))
  have t (k) : Tame (L k) := by unfold L; /-> ⊢ Tame fun x => -2 * ↑p.a * (↑(co k x) - ↑(co k p.R)) + Complex.I * (↑(co k p.K) + ↑(co k (AA x))) -/ fun_prop
  let c (j k : Fin 3) : ℂ := -2*p.a*((if k=j then 1 else 0:ℝ)-0)+Complex.I*(0+(![![0,0.105,0],![-0.105,0,0],![0,0,0]] j k:ℝ))
  have d (j k) : PD j (L k) fun _ => c j k := (((PD.co k).ofReal.sub (.const _)).cm _).add (((PD.const _).add (pd_A j k).ofReal).cm _)
  --> d : ∀ (j k : Fin 3), PD j (L k) fun x => c j k
  have q (j k) : Gr j (muc (t k) p.f) (muc (((t j).mul (t k)).add (.const (c j k))) p.f) :=
    ((d j k).mul (pd_cg j p.a p.R p.K)).cg fun x => by simp only [vmuc,Pr.f,vmk,L]; /-> j k : Fin 3;  x : Space  ⊢ (long) -/ ring
  refine ⟨fun k => muc (t k) p.f,_,⟨fun k => (pd_cg k p.a p.R p.K).cg fun x => by simp only [vmuc,Pr.f,vmk,L]; ring,_,_,q 0 1,q 1 0,?_⟩,fun k => q k k,?_⟩
  --> ⊢ (muc ⋯) p.f = (muc ⋯) p.f + 0.21 • JJ p.f
  · ext x; simp [c]; /-> x : Space  ⊢ (L 0 x * L 1 x + Complex.I * 0.105) * p.f.v x = (L 1 x * L 0 x + -(Complex.I * 0.105)) * p.f.v x + 0.21 * (Complex.I * p.f.v x) -/ ring
  --> ⊢ p.t = (-1 / 2) • ∑ k, (muc ⋯) p.f
  · ext x; simp [c,Fin.sum_univ_three,Pr.t,L,al,Pr.K,AA]; ring_nf; simp only [Complex.I_sq]; /-> x : Space  ⊢ (long) -/ ring
def cip (f g : DS) := ∫ x, (starRingEnd ℂ) (f.v x)*g.v x
lemma cipI (f g : DS) : Integrable fun x => (starRingEnd ℂ) (f.v x)*g.v x := ((g.d.tm f.d.tame).mono (by fun_prop) (by simp)).int
lemma cipr (f g) : ⟪f,g⟫=(cip f g).re := by
  refine Eq.trans ?_ (integral_re (cipI f g)); simp only [ipd,cin]; /-> ⊢ ∫ (x : Space), (f.v x).re * (g.v x).re + (f.v x).im * (g.v x).im = ∫ (x : Space), RCLike.re ((starRingEnd ℂ) (f.v x) * g.v x) -/ simp
lemma cipJ (f g) : cip f (JJ g)=Complex.I*cip f g := by simp only [cip,vJ,← integral_const_mul,mul_left_comm]
lemma cipn (f g) : ‖cip f g‖^2=⟪f,g⟫^2+⟪f,JJ g⟫^2 := by simp [csq,cipr,cipJ]
def Pr.o (p : Pr) (u v : ℝ) := u•p.f+v•p.t
def amp (q : ℝ) (K : Space) := vol q*Real.exp (-dot K K/(4*q))
def pe (a : ℝ) (R : Space) (u v q : ℝ) (Q K : Space) : ℂ := u+v*∑ k, (a+al a k*((cm q Q K k-co k R)^2+(1/(2*q):ℝ)))
lemma master (p r : Pr) (u v u' v' : ℝ) {W : Space → ℝ} (t : Tame W) {q z : ℝ} {Q : Space} (h : 0<q)
    (e : ∀ x, ga p.a p.R x*ga r.a r.R x*W x=z*ga q Q x) :
    let K := V3 (0.105*(co 1 r.R-co 1 p.R)) (0.105*(co 0 p.R-co 0 r.R)) 0
    cip (p.o u v) (mu t (r.o u' v'))=cis (dot K Q)*((z*amp q K:ℝ)*(pe p.a p.R u v q Q K*pe r.a r.R u' v' q Q K+
      v*v'*∑ k, al p.a k*al r.a k*(4*(1/(2*q):ℝ)*(cm q Q K k-co k p.R)*(cm q Q K k-co k r.R)+2*(1/(2*q):ℝ)^2))) := by
  intro K
  --> K : Space
  --> ⊢ cip (p.o u v) ((mu t) (r.o u' v')) = cis (dot K Q) * (↑(z * amp q K) * (pe p.a p.R u v q Q K * pe r.a r.R u' v' q Q K + ↑v * ↑v' * ∑ k, ↑(al p.a k) * ↑(al r.a k) * (4 * ↑(1 / (2 * q)) * (cm q Q K k - ↑(co k p.R)) * (cm q Q K k - ↑(co k r.R)) + 2 * ↑(1 / (2 * q)) ^ 2)))
  let C (p : Pr) (u v : ℝ) (k) : Fin 3 → ℂ := ![u/3+v*(p.a+al p.a k*(cm q Q K k-co k p.R)^2),2*v*al p.a k*(cm q Q K k-co k p.R),v*al p.a k]
  have c (p : Pr) (u v : ℝ) (x) : ∃ s : ℝ, (p.o u v).v x=s*cg p.a p.R p.K x ∧ ∑ k, ∑ n : Fin 3, C p u v k n*(co k x-cm q Q K k)^n.1=s :=
    ⟨u+v*∑ k, (p.a+al p.a k*(co k x-co k p.R)^2),by simp [Pr.o,Pr.t,Pr.f]; ring,by simp [C,Fin.sum_univ_three]; /-> e : ∀ (x : Space), ga p✝.a p✝.R x * ga r.a r.R x * W x = z * ga q Q x;  x : Space  ⊢ (long) -/ ring⟩
  refine Eq.trans ?_ ((congrArg ((z:ℂ)*·) (cg_qq h Q K (C p u v) (C r u' v'))).trans ?_)
  --> ⊢ cip (p.o u v) ((mu t) (r.o u' v')) = ↑z * ∫ (x : Space), ((∑ k, ∑ n, C p u v k n * (↑(co k x) - cm q Q K k) ^ ↑n) * ∑ k, ∑ n, C r u' v' k n * (↑(co k x) - cm q Q K k) ^ ↑n) * cg q Q K x
  · simp only [cip,← integral_const_mul]; congr 1; ext x
    --> x : Space  ⊢ (starRingEnd ℂ) ((p.o u v).v x) * ((mu t) (r.o u' v')).v x = ↑z * (… * cg q Q K x)
    obtain ⟨s,a,b⟩ := c p u v x; obtain ⟨s',a',b'⟩ := c r u' v' x
    --> s : ℝ;  a : (p.o u v).v x = ↑s * cg p.a p.R p.K x
    --> b : ∑ k, ∑ n, C p u v k n * (↑(co k x) - cm q Q K k) ^ ↑n = ↑s;  s' : ℝ
    --> a' : (r.o u' v').v x = ↑s' * cg r.a r.R r.K x
    --> b' : ∑ k, ∑ n, C r u' v' k n * (↑(co k x) - cm q Q K k) ^ ↑n = ↑s'
    have k : dot K x= -dot p.K x+dot r.K x := by simp [K,dot,Pr.K]; /-> ⊢ 0.105 * (co 1 r.R - co 1 p.R) * co 0 x + 0.105 * (co 0 p.R - co 0 r.R) * co 1 x = 0.105 * co 0 p.R * co 1 x + -(0.105 * co 1 p.R * co 0 x) + (0.105 * co 1 r.R * co 0 x + -(0.105 * co 0 r.R * co 1 x)) -/ ring
    have := congrArg Complex.ofReal (e x); push_cast at this
    --> this : ↑(ga p.a p.R x) * ↑(ga r.a r.R x) * ↑(W x) = ↑z * ↑(ga q Q x)
    rw [b,b',vmu,a,a']; simp only [cg,k,cisa,map_mul,Complex.conj_ofReal,cisc]
    --> ⊢ ↑s * (cis (-dot p.K x) * ↑(ga p.a p.R x)) * (↑(W x) * (↑s' * (cis (dot r.K x) * ↑(ga r.a r.R x)))) = ↑z * (↑s * ↑s' * (cis (-dot p.K x) * cis (dot r.K x) * ↑(ga q Q x)))
    linear_combination s*s'*cis (-dot p.K x)*cis (dot r.K x)*this
  --> ⊢ ↑z * (((∑ k, (C p u v k 0 + C p u v k 2 * ↑(1 / (2 * q)))) * ∑ k, (C r u' v' k 0 + C r u' v' k 2 * ↑(1 / (2 * q))) + ∑ k, (C p u v k 1 * C r u' v' k 1 * ↑(1 / (2 * q)) + 2 * C p u v k 2 * C r u' v' k 2 * ↑(1 / (2 * q)) ^ 2)) * ∫ (x : Space), cg q Q K x) = …
  · rw [cg_int h,← amp]; simp only [pe,C,Fin.sum_univ_three,Matrix.cons_val,Complex.ofReal_mul]; ring
def Lam (a : ℝ) := a-(1+a/0.15)*0.011025/a
def Mu (a : ℝ) := 1+0.15/a+(1+a/0.15)*0.011025/(a*a)
lemma mpoin {f g} (G : Grad f g) (p : Pr) : Lam p.a*QQ (ga p.a p.R) f≤Mu p.a*(∑ k, QQ (ga p.a p.R) (g k))/2+p.a/vol p.a*‖cip p.f f‖^2 := by
  have h := p.p; have t := gaT h.le p.R
  --> h : 0 < p.a;  t : Tame (ga p.a p.R)
  let L (k) := fun x => co k p.K+co k (AA x)
  have l (k) : Tame (L k) := by unfold L; /-> ⊢ Tame fun x => co k p.K + co k (AA x) -/ fun_prop
  let w (k) := g k-JJ (mu (l k) f)
  have c : Tame fun x => cis (-1*dot p.K x) := by fun_prop
  have P := poin3 h p.R (f.d.tm c).bc (fun k => ((w k).d.tm c).bc) fun k => (((pd_dot k p.K).cm (-1)).cis.mul (G k)).cg fun x => by simp [w,L]; /-> k : Fin 3;  x : Space  ⊢ -(Complex.I * ↑(co k p.K) * cis (-dot p.K x) * f.v x) + cis (-dot p.K x) * ((g k).v x - Complex.I * ↑(co k (AA x)) * f.v x) = cis (-dot p.K x) * ((g k).v x - Complex.I * ((↑(co k p.K) + ↑(co k (AA x))) * f.v x)) -/ ring
  --> P : 2 * p.a * ((∫ (x : Space), ga p.a p.R x * ‖cis (-1 * dot p.K x) * f.v x‖ ^ 2) - ‖∫ (x : Space), ga p.a p.R x • (cis (-1 * dot p.K x) * f.v x)‖ ^ 2 / vol p.a) ≤ ∑ k, ∫ (x : Space), ga p.a p.R x * ‖cis (-1 * dot p.K x) * (w k).v x‖ ^ 2
  have e : ∫ x, ga p.a p.R x•(cis (-1*dot p.K x)*f.v x)=cip p.f f := by unfold cip; congr 1; ext x; simp [Pr.f,cg,cisc]; /-> x : Space  ⊢ ↑(ga p.a p.R x) * (cis (-dot p.K x) * f.v x) = cis (-dot p.K x) * ↑(ga p.a p.R x) * f.v x -/ ring
  rw [e] at P; simp only [norm_mul,cisn,one_mul,← QQ.eq_1] at P
  --> P : 2 * p.a * (QQ (ga p.a p.R) f - ‖cip p.f f‖ ^ 2 / vol p.a) ≤ ∑ x, QQ (ga p.a p.R) (w x)
  have Y (k) : QQ (fun x => (co k x-co k p.R)^2*ga p.a p.R x) f ≤ QQ (ga p.a p.R) f/p.a+QQ (ga p.a p.R) (g k)/(p.a*p.a) := by
    have := (G k).barta (V:=fun x => p.a^2*((co k x-co k p.R)^2*ga p.a p.R x)+(-p.a)*ga p.a p.R x) (((PD.y (co k p.R)).mul (pd_ga k p.a p.R)).cm (-p.a)) (by fun_prop) (by fun_prop) (by fun_prop) t (gap _ _) fun x => le_of_eq (by have := gap p.a p.R x; field_simp; /-> x : Space;  this : 0 < ga p.a p.R x  ⊢ p.a * (co k x - co k p.R) ^ 2 + -1 = -(1 + -(p.a * (co k x - co k p.R) ^ 2 * 2)) - p.a * (co k x - co k p.R) ^ 2 -/ ring)
    --> this : QQ (fun x => p.a ^ 2 * ((co k x - co k p.R) ^ 2 * ga p.a p.R x) + -p.a * ga p.a p.R x) f ≤ QQ (ga p.a p.R) (g k)
    rw [Qa (by fun_prop) (by fun_prop),Qc,Qc] at this; grw [← this]; apply le_of_eq
    --> this : p.a ^ 2 * QQ (fun x => (co k x - co k p.R) ^ 2 * ga p.a p.R x) f + -p.a * QQ (ga p.a p.R) f ≤ QQ (ga p.a p.R) (g k)
    --> ⊢ … = QQ (ga p.a p.R) f / p.a + (p.a ^ 2 * QQ (fun x => (co k x - co k p.R) ^ 2 * ga p.a p.R x) f + -p.a * QQ (ga p.a p.R) f) / (p.a * p.a)
    generalize QQ (fun x => (co k x-co k p.R)^2*ga p.a p.R x) f=s; field_simp; /-> s : ℝ  ⊢ s * p.a = QQ (ga p.a p.R) f + (s * p.a + -QQ (ga p.a p.R) f) -/ ring
  have W (k j) (c : ℝ) (e : ∀ x, L k x^2=c*(co j x-co j p.R)^2) : QQ (ga p.a p.R) (w k)≤(1+0.15/p.a)*QQ (ga p.a p.R) (g k)+(1+p.a/0.15)*c*QQ (fun x => (co j x-co j p.R)^2*ga p.a p.R x) f := by
    have a := ((g k).s.tm t).int.const_mul (1+0.15/p.a)
    --> a : Integrable (fun x => (1 + 0.15 / p.a) * (ga p.a p.R x * ‖(g k).v x‖ ^ 2)) volume
    have b := (f.s.tm (g:=fun x => (co j x-co j p.R)^2*ga p.a p.R x) (by fun_prop)).int.const_mul ((1+p.a/0.15)*c)
    --> b : Integrable (fun x => (1 + p.a / 0.15) * c * ((co j x - co j p.R) ^ 2 * ga p.a p.R x * ‖f.v x‖ ^ 2)) volume
    simp only [QQ,← integral_const_mul]; rw [← integral_add a b]
    --> ⊢ ∫ (x : Space), ga p.a p.R x * ‖(w k).v x‖ ^ 2 ≤ ∫ (a : Space), (1 + 0.15 / p.a) * (ga p.a p.R a * ‖(g k).v a‖ ^ 2) + (1 + p.a / 0.15) * c * ((co j a - co j p.R) ^ 2 * ga p.a p.R a * ‖f.v a‖ ^ 2)
    refine integral_mono ((w k).s.tm t).int (a.add b) fun x => ?_
    --> x : Space
    --> ⊢ ga p.a p.R x * ‖(w k).v x‖ ^ 2 ≤ (1 + 0.15 / p.a) * (ga p.a p.R x * ‖(g k).v x‖ ^ 2) + (1 + p.a / 0.15) * c * ((co j x - co j p.R) ^ 2 * ga p.a p.R x * ‖f.v x‖ ^ 2)
    have y (u v : ℂ) : ‖u-v‖^2≤(1+0.15/p.a)*‖u‖^2+(1+p.a/0.15)*‖v‖^2 := by
      grw [norm_sub_le]; rw [← sub_nonneg]
      --> ⊢ 0 ≤ (1 + 0.15 / p.a) * ‖u‖ ^ 2 + (1 + p.a / 0.15) * ‖v‖ ^ 2 - (‖u‖ + ‖v‖) ^ 2
      exact (by positivity : 0≤(0.15*‖u‖-p.a*‖v‖)^2/(0.15*p.a)).trans_eq (by field_simp; /-> ⊢ (0.15 * ‖u‖ - p.a * ‖v‖) ^ 2 = 0.15 * ‖u‖ ^ 2 * (p.a + 0.15) + p.a * ‖v‖ ^ 2 * (0.15 + p.a) - 0.15 * p.a * (‖u‖ + ‖v‖) ^ 2 -/ ring)
    have := gap p.a p.R x
    --> this : 0 < ga p.a p.R x
    simp only [w,vsub']; grw [y]; simp [mul_pow,e]; /-> ⊢ ga p.a p.R x * ((1 + 0.15 / p.a) * ‖(g k).v x‖ ^ 2 + (1 + p.a / 0.15) * (c * (co j x - co j p.R) ^ 2 * ‖f.v x‖ ^ 2)) ≤ … -/ exact le_of_eq (by ring)
  have a := W 0 1 0.011025 fun x => by simp [L,Pr.K,AA]; /-> x : Space  ⊢ (0.105 * co 1 p.R + -(0.105 * co 1 x)) ^ 2 = 11025e-6 * (co 1 x - co 1 p.R) ^ 2 -/ ring
  --> a : QQ (ga p.a p.R) (w 0) ≤ (1 + 0.15 / p.a) * QQ (ga p.a p.R) (g 0) + (1 + p.a / 0.15) * 11025e-6 * QQ (fun x => (co 1 x - co 1 p.R) ^ 2 * ga p.a p.R x) f
  have b := W 1 0 0.011025 fun x => by simp [L,Pr.K,AA]; /-> x : Space  ⊢ (-(0.105 * co 0 p.R) + 0.105 * co 0 x) ^ 2 = 11025e-6 * (co 0 x - co 0 p.R) ^ 2 -/ ring
  --> b : QQ (ga p.a p.R) (w 1) ≤ (1 + 0.15 / p.a) * QQ (ga p.a p.R) (g 1) + (1 + p.a / 0.15) * 11025e-6 * QQ (fun x => (co 0 x - co 0 p.R) ^ 2 * ga p.a p.R x) f
  have c := W 2 2 0 fun x => by simp [L,Pr.K,AA]
  --> c : QQ (ga p.a p.R) (w 2) ≤ (1 + 0.15 / p.a) * QQ (ga p.a p.R) (g 2) + (1 + p.a / 0.15) * 0 * QQ (fun x => (co 2 x - co 2 p.R) ^ 2 * ga p.a p.R x) f
  grw [Y] at a b
  --> a : QQ (ga p.a p.R) (w 0) ≤ … + (1 + p.a / 0.15) * 11025e-6 * (QQ (ga p.a p.R) f / p.a + QQ (ga p.a p.R) (g 1) / (p.a * p.a))
  --> b : QQ (ga p.a p.R) (w 1) ≤ … + (1 + p.a / 0.15) * 11025e-6 * (QQ (ga p.a p.R) f / p.a + QQ (ga p.a p.R) (g 0) / (p.a * p.a))
  have d := mul_nonneg (by positivity : 0≤(1+p.a/0.15)*0.011025/(p.a*p.a)) (Qp (fun x => (gap p.a p.R x).le) (g 2))
  --> d : 0 ≤ (1 + p.a / 0.15) * 11025e-6 / (p.a * p.a) * QQ (ga p.a p.R) (g 2)
  simp only [Fin.sum_univ_three,Lam,Mu] at P ⊢
  --> P : … ≤ QQ (ga p.a p.R) (w 0) + QQ (ga p.a p.R) (w 1) + QQ (ga p.a p.R) (w 2)
  --> ⊢ (p.a - (1 + p.a / 0.15) * 11025e-6 / p.a) * QQ (ga p.a p.R) f ≤ (1 + 0.15 / p.a + (1 + p.a / 0.15) * 11025e-6 / (p.a * p.a)) * (QQ (ga p.a p.R) (g 0) + QQ (ga p.a p.R) (g 1) + QQ (ga p.a p.R) (g 2)) / 2 + p.a / vol p.a * ‖cip p.f f‖ ^ 2
  linear_combination (P+a+b+c+d)/2
def pot (n : ℕ) (c : ℕ → ℝ) (p : ℕ → Pr) (x : Space) := ∑ i∈range n, c i*ga (p i).a (p i).R x
@[fun_prop] lemma potT (n c p) : Tame (pot n c p) := .sum fun i _ => (Tame.const _).mul (gaT (p i).p.le _)
lemma Qpot (n c p f) : QQ (pot n c p) f=∑ i∈range n, c i*QQ (ga (p i).a (p i).R) f := by
  unfold pot; rw [Qs _ fun i => (Tame.const _).mul (gaT (p i).p.le _)]; /-> ⊢ ∑ i ∈ range n, QQ (fun x => c i * ga (p i).a (p i).R x) f = ∑ i ∈ range n, c i * QQ (ga (p i).a (p i).R) f -/ simp only [Qc]
lemma ipot (n c p f g) : ⟪f,mu (potT n c p) g⟫=∑ i∈range n, c i*⟪f,mu (gaT (p i).p.le (p i).R) g⟫ := by
  simp only [mui,pot,sum_mul,← integral_const_mul,mul_assoc]
  --> ⊢ ∫ (x : Space), ∑ x_1 ∈ range n, c x_1 * (ga (p x_1).a (p x_1).R x * ⟪f.v x, g.v x⟫) = ∑ x ∈ range n, ∫ (a : Space), c x * (ga (p x).a (p x).R a * ⟪f.v a, g.v a⟫)
  exact integral_finset_sum _ fun i _ => ((f.i g).tm (gaT (p i).p.le _)).int.const_mul _
def dbl (F : ℕ → DS) (i : ℕ) := if i%2=0 then F (i/2) else JJ (F (i/2))
def ss (n : ℕ) (F : ℕ → DS) (f : DS) := ∑ i∈range n, ⟪F i,f⟫^2
lemma ssd (n F f) : ss (2*n) (dbl F) f=∑ i∈range n, ‖cip (F i) f‖^2 := by
  unfold ss; induction n with
  --> ⊢ ∑ i ∈ range (2 * 0), ⟪dbl F i, f⟫ ^ 2 = ∑ i ∈ range 0, ‖cip (F i) f‖ ^ 2
  | zero => simp
  | succ n i =>
    --> i : ∑ i ∈ range (2 * n), ⟪dbl F i, f⟫ ^ 2 = ∑ i ∈ range n, ‖cip (F i) f‖ ^ 2
    --> ⊢ ∑ i ∈ range (2 * (n + 1)), ⟪dbl F i, f⟫ ^ 2 = ∑ i ∈ range (n + 1), ‖cip (F i) f‖ ^ 2
    rw [Nat.mul_succ,sum_range_succ,sum_range_succ,i,sum_range_succ,cipn]
    --> ⊢ ∑ i ∈ range n, ‖cip (F i) f‖ ^ 2 + ⟪dbl F (2 * n), f⟫ ^ 2 + ⟪dbl F (2 * n + 1), f⟫ ^ 2 = ∑ x ∈ range n, ‖cip (F x) f‖ ^ 2 + (⟪F n, f⟫ ^ 2 + ⟪F n, JJ f⟫ ^ 2)
    simp [dbl,show (2*n+1)/2=n by omega,Jl,add_assoc]
lemma crude {f g} (G : Grad f g) (n) (s : ℕ → ℝ) (p : ℕ → Pr) (θ : ℝ) (h : ∀ x, pot n (fun i => s i^2*vol (p i).a/(p i).a*Mu (p i).a) p x≤θ) :
    QQ (pot n (fun i => s i^2*vol (p i).a/(p i).a*Lam (p i).a) p) f≤θ*TT g+ss (2*n) (dbl fun i => s i•(p i).f) f := by
  have a := sum_le_sum (s:=univ) fun k _ => Qm h (potT ..) (.const θ) (g k)
  --> a : ∑ i, QQ (pot n (fun i => s i ^ 2 * vol (p i).a / (p i).a * Mu (p i).a) p) (g i) ≤ ∑ i, QQ (fun x => θ) (g i)
  simp only [Qk,Qpot] at a; rw [sum_comm] at a; simp only [← mul_sum] at a
  --> a : ∑ x ∈ range n, s x ^ 2 * vol (p x).a / (p x).a * Mu (p x).a * ∑ i, QQ (ga (p x).a (p x).R) (g i) ≤ θ * ∑ i, ‖g i‖ ^ 2
  rw [TT,← mul_div_assoc]; grw [← a]; rw [Qpot,ssd,sum_div,← sum_add_distrib]
  --> ⊢ ∑ i ∈ range n, … * QQ (ga (p i).a (p i).R) f ≤ ∑ x ∈ range n, ((s x ^ 2 * vol (p x).a / (p x).a * Mu (p x).a * ∑ i, QQ (ga (p x).a (p x).R) (g i)) / 2 + ‖cip (s x • (p x).f) f‖ ^ 2)
  refine sum_le_sum fun i _ => ?_
  --> i : ℕ;  x✝ : i ∈ range n
  --> ⊢ … ≤ (s i ^ 2 * vol (p i).a / (p i).a * Mu (p i).a * ∑ i_1, QQ (ga (p i).a (p i).R) (g i_1)) / 2 + ‖cip (s i • (p i).f) f‖ ^ 2
  have := (p i).p; have := volp this
  --> this✝ : 0 < (p i).a;  this : 0 < vol (p i).a
  rw [mul_assoc]; grw [mpoin G]; simp only [cipn,real_inner_smul_left]; apply le_of_eq; /-> ⊢ s i ^ 2 * vol (p i).a / (p i).a * ((Mu (p i).a * ∑ k, QQ (ga (p i).a (p i).R) (g k)) / 2 + (p i).a / vol (p i).a * (⟪(p i).f, f⟫ ^ 2 + ⟪(p i).f, JJ f⟫ ^ 2)) = (… * ∑ k, QQ (ga (p i).a (p i).R) (g k)) / 2 + ((s i * ⟪(p i).f, f⟫) ^ 2 + (s i * ⟪(p i).f, JJ f⟫) ^ 2) -/ field_simp
def qf (n : ℕ) (M : ℕ → ℕ → ℝ) (y : ℕ → ℝ) := ∑ i∈range n, ∑ j∈range n, y i*M i j*y j
section
variable (n m : ℕ) (y : ℕ → ℝ) (M N : ℕ → ℕ → ℝ) (F G : ℕ → DS) (f : DS)
lemma qa : qf n (fun i j => M i j+N i j) y=qf n M y+qf n N y := by simp only [qf,mul_add,add_mul,sum_add_distrib]
lemma qs : qf n (fun i j => M i j-N i j) y=qf n M y-qf n N y := by simp only [qf,mul_sub,sub_mul,sum_sub_distrib]
lemma qc (c : ℝ) : qf n (fun i j => c*M i j) y=c*qf n M y := by simp only [qf,mul_sum]; congr! 2; ring
lemma qd : qf n (fun i j => if i=j then 1 else 0) y=∑ i∈range n, y i^2 := sum_congr rfl fun i h => by simp [mem_range.1 h,sq]
lemma qi : qf n (fun i j => ⟪F i,G j⟫) y=⟪lc n y F,lc n y G⟫ := by
  simp only [lc,sum_inner]; simp only [qf,inner_sum,real_inner_smul_left,real_inner_smul_right]; congr! 2; /-> a✝¹ : x✝¹ ∈ range n;  a✝ : x✝ ∈ range n  ⊢ y x✝¹ * ⟪F x✝¹, G x✝⟫ * y x✝ = y x✝ * (y x✝¹ * ⟪F x✝¹, G x✝⟫) -/ ring
lemma qz : qf n (fun i j => ∑ k∈range m, M k i*M k j) y=∑ k∈range m, (∑ i∈range n, M k i*y i)^2 := by
  simp only [sq,sum_mul_sum]; rw [sum_comm]; refine sum_congr rfl fun i _ => ?_
  --> i : ℕ;  x✝ : i ∈ range n
  --> ⊢ ∑ j ∈ range n, y i * … i j * y j = ∑ x ∈ range m, ∑ j ∈ range n, M x i * y i * (M x j * y j)
  rw [sum_comm]; simp only [mul_sum,sum_mul]; congr! 2; /-> a✝¹ : x✝¹ ∈ range n;  a✝ : x✝ ∈ range m  ⊢ y i * (M x✝ i * M x✝ x✝¹) * y x✝¹ = M x✝ i * y i * (M x✝ x✝¹ * y x✝¹) -/ ring
lemma lcl : ∑ i∈range n, y i*⟪F i,f⟫=⟪lc n y F,f⟫ := by simp only [lc,sum_inner,real_inner_smul_left]
lemma lcr : ∑ i∈range n, y i*⟪f,F i⟫=⟪f,lc n y F⟫ := by simp only [lc,inner_sum,real_inner_smul_right]
lemma lcm' (L : DS →ₗ[ℝ] DS) : lc n y (fun i => L (F i))=L (lc n y F) := by simp [lc]
lemma lcs : lc n y (fun i => F i-G i)=lc n y F-lc n y G := by simp [lc,smul_sub]
lemma lca : lc n y (fun i => F i+G i)=lc n y F+lc n y G := by simp [lc,sum_add_distrib]
lemma lcc (c : ℝ) : lc n y (fun i => c•F i)=c•lc n y F := by simp only [lc,smul_sum,smul_comm c]
end
lemma psdq {n M} (h : Numerics.psd n M) (y) : 0≤qf n M y := h y
lemma ssl (n F f) : ⟪lc n (fun i => ⟪F i,f⟫) F,f⟫=ss n F f := by simp only [← lcl,ss,sq]
lemma qy (n m : ℕ) (y : ℕ → ℝ) (M N : ℕ → ℕ → ℝ) : qf n (fun i j => ∑ k∈range m, M k i*N k j) y=∑ k∈range m, (∑ i∈range n, M k i*y i)*∑ i∈range n, N k i*y i := by
  simp only [sum_mul_sum]; rw [sum_comm]; refine sum_congr rfl fun i _ => ?_
  --> i : ℕ;  x✝ : i ∈ range n
  --> ⊢ ∑ j ∈ range n, y i * … i j * y j = ∑ x ∈ range m, ∑ j ∈ range n, M x i * y i * (N x j * y j)
  rw [sum_comm]; simp only [mul_sum,sum_mul]; congr! 2; /-> a✝¹ : x✝¹ ∈ range n;  a✝ : x✝ ∈ range m  ⊢ y i * (M x✝ i * N x✝ x✝¹) * y x✝¹ = M x✝ i * y i * (N x✝ x✝¹ * y x✝¹) -/ ring
lemma stage1 {n m : ℕ} {τ e : ℝ} (hτ : 0≤τ) (he : 0<e) {p v t a w z χ : ℕ → DS} {B : ℕ → ℕ → ℝ} (L : ∀ i, Lap (v i) (t i)) (M : ∀ i, Lap (w i) (z i))
    (ha : ∀ i, a i=τ•(t i-(0.105:ℝ)•v i)) (hχ : ∀ i, χ i=τ•z i+(e-0.105*τ)•w i)
    (h : Numerics.psd n fun i j => (if i=j then 1 else 0)-(⟪a i,v j+e⁻¹•a j⟫+e⁻¹*⟪p i,p j-(2:ℝ)•a j⟫)+∑ k∈range m, B k i*(2*⟪w k,p j⟫-B k j-∑ l∈range m, B l j*⟪χ l,w k⟫))
    {f g} (G : Lan f g) : ss n p f≤τ*(TT g-0.105*‖f‖^2)+e*‖f‖^2+ss m χ f := by
  obtain ⟨y,hy⟩ : ∃ y, y=fun i => ⟪p i,f⟫ := ⟨_,rfl⟩
  have A := psdq h y
  --> A : 0 ≤ qf n (fun i j => (if i = j then 1 else 0) - (⟪a i, v j + e⁻¹ • a j⟫ + e⁻¹ * ⟪p i, p j - 2 • a j⟫) + ∑ k ∈ range m, B k i * (2 * ⟪w k, p j⟫ - B k j - ∑ l ∈ range m, B l j * ⟪χ l, w k⟫)) y
  rw [qa,qs,qa,qd,qy,qc,qi,qi,lcs,lca,lcc,lcc,show ∑ i∈range n, y i^2=ss n p f by rw [hy,ss]] at A
  --> A : 0 ≤ ss n p f - (⟪lc n y a, lc n y v + e⁻¹ • lc n y a⟫ + e⁻¹ * ⟪lc n y p, lc n y p - 2 • lc n y a⟫) + ∑ k ∈ range m, (∑ i ∈ range n, B k i * y i) * ∑ i ∈ range n, (2 * ⟪w k, p i⟫ - B k i - ∑ l ∈ range m, B l i * ⟪χ l, w k⟫) * y i
  have b := ssl n p f; rw [← hy] at b
  --> b : ⟪lc n y p, f⟫ = ss n p f
  obtain ⟨d,hd⟩ : ∃ d : ℕ → ℝ, ∀ k, ∑ i∈range n, B k i*y i=d k := ⟨_,fun _ => rfl⟩
  have c (k) : ∑ j∈range n, (2*⟪w k,p j⟫-B k j-∑ l∈range m, B l j*⟪χ l,w k⟫)*y j=2*⟪w k,lc n y p⟫-d k-⟪lc m d χ,w k⟫ := by
    simp only [← lcl,← lcr,← hd,sub_mul,sum_sub_distrib,sum_mul,mul_sum]; rw [sum_comm]
    --> ⊢ ∑ x ∈ range n, 2 * ⟪w k, p x⟫ * y x - ∑ x ∈ range n, B k x * y x - ∑ y_1 ∈ range m, ∑ x ∈ range n, B y_1 x * ⟪χ y_1, w k⟫ * y x = ∑ i ∈ range n, 2 * (y i * ⟪w k, p i⟫) - ∑ i ∈ range n, B k i * y i - ∑ x ∈ range m, ∑ i ∈ range n, B x i * y i * ⟪χ x, w k⟫
    congr 1; congr! 2; ring; congr! 2; /-> a✝¹ : x✝¹ ∈ range m;  a✝ : x✝ ∈ range n  ⊢ B x✝¹ x✝ * ⟪χ x✝¹, w k⟫ * y x✝ = B x✝¹ x✝ * y x✝ * ⟪χ x✝¹, w k⟫ -/ ring
  simp only [c,hd] at A; simp only [mul_sub,sum_sub_distrib,mul_left_comm (d _) 2,← mul_sum,lcl,lcr] at A
  --> A : 0 ≤ … + (2 * ⟪lc m d w, lc n y p⟫ - ∑ x ∈ range m, d x * d x - ⟪lc m d χ, lc m d w⟫)
  have o : 2*⟪lc m d χ,f⟫≤∑ k∈range m, d k*d k+ss m χ f := by
    rw [← lcl,ss,mul_sum,← sum_add_distrib]; /-> ⊢ ∑ i ∈ range m, 2 * (d i * ⟪χ i, f⟫) ≤ ∑ x ∈ range m, (d x * d x + ⟪χ x, f⟫ ^ 2) -/ exact sum_le_sum fun k _ => by linarith [sq_nonneg (d k-⟪χ k,f⟫)]
  obtain ⟨_,W,E⟩ := ((Lap.lc M m d).smul (-1)).sh G
  --> W : Lan (f - -1 • lc m d w) w✝
  --> E : TT w✝ = TT g - 2 * ⟪-1 • lc m d z, f⟫ + ⟪-1 • lc m d w, -1 • lc m d z⟫
  obtain ⟨_,W,F⟩ := (Lap.lc L n y).sh W
  --> W✝ : Lan (f - -1 • lc m d w) w✝¹
  --> E : TT w✝¹ = TT g - 2 * ⟪-1 • lc m d z, f⟫ + ⟪-1 • lc m d w, -1 • lc m d z⟫
  --> W : Lan (f - -1 • lc m d w - lc n y v) w✝
  --> F : TT w✝ = TT w✝¹ - 2 * ⟪lc n y t, f - -1 • lc m d w⟫ + ⟪lc n y v, lc n y t⟫
  have x := W.bd; have k := sq_nonneg ‖f-(-1:ℝ)•lc m d w-e⁻¹•(lc n y p-lc n y a)‖
  --> x : 0.105 * ‖f - -1 • lc m d w - lc n y v‖ ^ 2 ≤ TT w✝
  --> k : 0 ≤ ‖f - -1 • lc m d w - e⁻¹ • (lc n y p - lc n y a)‖ ^ 2
  rw [funext ha,lcc,lcs,lcc] at A k; rw [show lc m d χ=τ•lc m d z+(e-0.105*τ)•lc m d w by rw [funext hχ,lca,lcc,lcc]] at A o
  --> A : 0 ≤ ss n p f - (⟪τ • (lc n y t - 0.105 • lc n y v), lc n y v + e⁻¹ • τ • (lc n y t - 0.105 • lc n y v)⟫ + e⁻¹ * ⟪lc n y p, lc n y p - 2 • τ • (lc n y t - 0.105 • lc n y v)⟫) + (… - ⟪τ • lc m d z + (e - 0.105 * τ) • lc m d w, lc m d w⟫)
  --> o : 2 * ⟪τ • lc m d z + (e - 0.105 * τ) • lc m d w, f⟫ ≤ ∑ k ∈ range m, d k * d k + ss m χ f
  --> k : 0 ≤ ‖f - -1 • lc m d w - e⁻¹ • (lc n y p - τ • (lc n y t - 0.105 • lc n y v))‖ ^ 2
  skip
  have x := add_le_add (mul_le_mul_of_nonneg_left x hτ) (mul_le_mul_of_nonneg_left k he.le)
  --> x : τ * (0.105 * ‖f - -1 • lc m d w - lc n y v‖ ^ 2) + e * 0 ≤ τ * TT w✝ + e * ‖f - -1 • lc m d w - e⁻¹ • (lc n y p - τ • (lc n y t - 0.105 • lc n y v))‖ ^ 2
  linear_combination (norm:=skip) A+x+o-2*b
  simp only [F,E,← real_inner_self_eq_norm_sq,inner_add_left,inner_add_right,inner_sub_left,inner_sub_right,real_inner_smul_left,real_inner_smul_right]
  simp only [real_inner_comm]; apply le_of_eq; field_simp; ring
lemma stage2 {m n : ℕ} {τ ρ : ℝ} {V S : Space → ℝ} (v : Tame V) (s : Tame S) (sp : ∀ x, 0≤S x) {u t χ h : ℕ → DS} (L : ∀ i, Lap (u i) (t i))
    (hh : ∀ i, h i=τ•t i-mu v (u i)-ρ•u i)
    (c : ∀ f g, Lan f g → QQ V f+2*QQ S f+ρ*‖f‖^2≤τ*TT g+ss n χ f)
    (P : Numerics.psd m fun i j => (if i=j then 1 else 0)-⟪u i,h j+(2:ℝ)•mu s (u j)⟫-∑ k∈range n, ⟪χ k,u i⟫*⟪χ k,u j⟫)
    {f g} (G : Lan f g) : ss m (fun i => h i+lc n (fun k => ⟪χ k,u i⟫) χ) f-ss n χ f+ρ*‖f‖^2≤τ*TT g-QQ V f-QQ S f := by
  let y := fun i => ⟪h i+lc n (fun k => ⟪χ k,u i⟫) χ,f⟫
  have a := psdq P y
  --> a : 0 ≤ qf m (fun i j => (if i = j then 1 else 0) - ⟪u i, h j + 2 • (mu s) (u j)⟫ - ∑ k ∈ range n, ⟪χ k, u i⟫ * ⟪χ k, u j⟫) y
  rw [qs,qs,qd,qz,qi,lca,lcc,lcm'] at a; simp only [mul_comm _ (y _),lcr] at a
  --> a : 0 ≤ ∑ i ∈ range m, y i ^ 2 - ⟪lc m y u, lc m y h + 2 • (mu s) (lc m y u)⟫ - ∑ x ∈ range n, ⟪χ x, lc m y u⟫ ^ 2
  have b : ∑ i∈range m, y i^2=⟪lc m y h,f⟫+∑ k∈range n, ⟪χ k,f⟫*⟪χ k,lc m y u⟫ := by
    simp only [← lcl,← lcr,mul_sum]; rw [sum_comm,← sum_add_distrib]; refine sum_congr rfl fun i _ => ?_
    --> i : ℕ;  x✝ : i ∈ range m  ⊢ y i ^ 2 = y i * ⟪h i, f⟫ + ∑ x ∈ range n, ⟪χ x, f⟫ * (y i * ⟪χ x, u i⟫)
    rw [sq]; refine (congrArg (y i*·) (inner_add_left ..)).trans ?_
    --> ⊢ y i * (⟪h i, f⟫ + ⟪lc n (fun k => ⟪χ k, u i⟫) χ, f⟫) = …
    simp only [← lcl,mul_add,mul_sum]; congr! 2; /-> a✝ : x✝ ∈ range n  ⊢ y i * (⟪χ x✝, u i⟫ * ⟪χ x✝, f⟫) = ⟪χ x✝, f⟫ * (y i * ⟪χ x✝, u i⟫) -/ ring
  change ∑ i∈range m, y i^2-_+_≤_
  --> ⊢ ∑ i ∈ range m, y i ^ 2 - ss n χ f + ρ * ‖f‖ ^ 2 ≤ τ * TT g - QQ V f - QQ S f
  clear_value y
  obtain ⟨w,W,E⟩ := (Lap.lc L m y).sh G
  --> w : Fin 3 → DS;  W : Lan (f - lc m y u) w;  E : TT w = TT g - 2 * ⟪lc m y t, f⟫ + ⟪lc m y u, lc m y t⟫
  have d := c _ _ W; have k := Qp sp (f-(2:ℝ)•lc m y u)
  --> d : QQ V (f - lc m y u) + 2 * QQ S (f - lc m y u) + ρ * ‖f - lc m y u‖ ^ 2 ≤ τ * TT w + ss n χ (f - lc m y u)
  --> k : 0 ≤ QQ S (f - 2 • lc m y u)
  rw [funext hh,lcs,lcs,lcc,lcc,lcm'] at a b
  --> a : 0 ≤ ∑ i ∈ range m, y i ^ 2 - ⟪lc m y u, τ • lc m y t - (mu v) (lc m y u) - ρ • lc m y u + 2 • (mu s) (lc m y u)⟫ - ∑ x ∈ range n, ⟪χ x, lc m y u⟫ ^ 2
  --> b : ∑ i ∈ range m, y i ^ 2 = ⟪τ • lc m y t - (mu v) (lc m y u) - ρ • lc m y u, f⟫ + …
  generalize lc m y u=U at *
  --> U : DS
  --> a : 0 ≤ ∑ i ∈ range m, y i ^ 2 - ⟪U, τ • lc m y t - (mu v) U - ρ • U + 2 • (mu s) U⟫ - ∑ x ∈ range n, ⟪χ x, U⟫ ^ 2
  --> b : ∑ i ∈ range m, y i ^ 2 = ⟪τ • lc m y t - (mu v) U - ρ • U, f⟫ + ∑ k ∈ range n, ⟪χ k, f⟫ * ⟪χ k, U⟫
  --> W : Lan (f - U) w;  E : TT w = TT g - 2 * ⟪lc m y t, f⟫ + ⟪U, lc m y t⟫
  --> d : QQ V (f - U) + 2 * QQ S (f - U) + ρ * ‖f - U‖ ^ 2 ≤ τ * TT w + ss n χ (f - U)
  --> k : 0 ≤ QQ S (f - 2 • U)
  have s1 := (mus v U f).symm.trans (real_inner_comm ..)
  --> s1 : ⟪U, (mu v) f⟫ = ⟪f, (mu v) U⟫
  simp only [E,ss,Qi v,Qi s,map_sub,map_smul,mus,norm_sub_sq_real,inner_add_right,inner_sub_left,inner_sub_right,real_inner_smul_left,real_inner_smul_right,real_inner_self_eq_norm_sq,sub_sq,sum_add_distrib,sum_sub_distrib,mul_assoc,← mul_sum] at a b d k ⊢
  --> a : 0 ≤ ∑ i ∈ range m, y i ^ 2 - (τ * ⟪U, lc m y t⟫ - ⟪U, (mu v) U⟫ - ρ * ‖U‖ ^ 2 + 2 * ⟪U, (mu s) U⟫) - ∑ x ∈ range n, ⟪χ x, U⟫ ^ 2
  --> b : ∑ i ∈ range m, y i ^ 2 = τ * ⟪lc m y t, f⟫ - ⟪U, (mu v) f⟫ - ρ * ⟪U, f⟫ + ∑ k ∈ range n, ⟪χ k, f⟫ * ⟪χ k, U⟫
  --> d : ⟪f, (mu v) f⟫ - ⟪U, (mu v) f⟫ - (⟪f, (mu v) U⟫ - ⟪U, (mu v) U⟫) + 2 * (⟪f, (mu s) f⟫ - ⟪U, (mu s) f⟫ - (⟪f, (mu s) U⟫ - ⟪U, (mu s) U⟫)) + ρ * (‖f‖ ^ 2 - 2 * ⟪f, U⟫ + ‖U‖ ^ 2) ≤ τ * (TT g - 2 * ⟪lc m y t, f⟫ + ⟪U, lc m y t⟫) + (∑ x ∈ range n, ⟪χ x, f⟫ ^ 2 - 2 * ∑ i ∈ range n, ⟪χ i, f⟫ * ⟪χ i, U⟫ + ∑ x ∈ range n, ⟪χ x, U⟫ ^ 2)
  --> k : 0 ≤ ⟪f, (mu s) f⟫ - 2 * ⟪U, (mu s) f⟫ - (2 * ⟪f, (mu s) U⟫ - 2 * (2 * ⟪U, (mu s) U⟫))
  --> ⊢ ∑ i ∈ range m, y i ^ 2 - ∑ i ∈ range n, ⟪χ i, f⟫ ^ 2 + ρ * ‖f‖ ^ 2 ≤ τ * TT g - ⟪f, (mu v) f⟫ - ⟪f, (mu s) f⟫
  rw [real_inner_comm U f] at d
  --> d : … + ρ * (‖f‖ ^ 2 - 2 * ⟪U, f⟫ + ‖U‖ ^ 2) ≤ …
  linear_combination a+d+k+2*b+s1*(-1)
lemma stage3 {n m : ℕ} {γ : ℝ} (hγ : 0≤γ) {w : ℕ → DS} {Γ K Z : ℕ → ℕ → ℝ} {D : ℕ → ℕ → ℝ} (hΓ : ∀ y, ‖lc n y w‖^2≤qf n Γ y)
    (P : Numerics.psd n fun i j => D i j+(∑ k∈range m, Z k i*Z k j)+γ*(2*K i j-∑ k∈range n, K k i*∑ l∈range n, K l j*Γ k l)) (f) :
    0≤qf n D (fun i => ⟪w i,f⟫)+ss m (fun k => lc n (Z k) w) f+γ*‖f‖^2 := by
  have a := psdq P fun i => ⟪w i,f⟫
  --> a : 0 ≤ qf n (fun i j => D i j + ∑ k ∈ range m, Z k i * Z k j + γ * (2 * K i j - ∑ k ∈ range n, K k i * ∑ l ∈ range n, K l j * Γ k l)) fun i => ⟪w i, f⟫
  rw [qa,qa,qz,qc,qs,qc] at a; simp only [lcl] at a
  --> a : 0 ≤ (qf n D fun i => ⟪w i, f⟫) + ∑ x ∈ range m, ⟪lc n (Z x) w, f⟫ ^ 2 + γ * ((2 * qf n K fun i => ⟪w i, f⟫) - qf n (fun i j => …) fun i => ⟪w i, f⟫)
  refine a.trans (add_le_add le_rfl (mul_le_mul_of_nonneg_left ?_ hγ))
  --> ⊢ ((2 * qf n K fun i => ⟪w i, f⟫) - qf n (fun i j => ∑ k ∈ range n, K k i * ∑ l ∈ range n, K l j * Γ k l) fun i => ⟪w i, f⟫) ≤ ‖f‖ ^ 2
  let y := fun k => ∑ i∈range n, K k i*⟪w i,f⟫
  have b : qf n K (fun i => ⟪w i,f⟫)=⟪lc n y w,f⟫ := by simp only [← lcl,qf,y,sum_mul]; congr! 2; /-> a✝¹ : x✝¹ ∈ range n;  a✝ : x✝ ∈ range n  ⊢ ⟪w x✝¹, f⟫ * K x✝¹ x✝ * ⟪w x✝, f⟫ = K x✝¹ x✝ * ⟪w x✝, f⟫ * ⟪w x✝¹, f⟫ -/ ring
  have c : qf n (fun i j => ∑ k∈range n, K k i*∑ l∈range n, K l j*Γ k l) (fun i => ⟪w i,f⟫)=qf n Γ y := by
    simp only [qf,y,mul_sum,sum_mul]; simp only [← sum_product']
    --> ⊢ ∑ x ∈ range n ×ˢ range n ×ˢ range n ×ˢ range n, ⟪w x.1, f⟫ * (K x.2.2.1 x.1 * (K x.2.2.2 x.2.1 * Γ x.2.2.1 x.2.2.2)) * ⟪w x.2.1, f⟫ = ∑ x ∈ range n ×ˢ range n ×ˢ range n ×ˢ range n, K x.1 x.2.2.2 * ⟪w x.2.2.2, f⟫ * Γ x.1 x.2.1 * (K x.2.1 x.2.2.1 * ⟪w x.2.2.1, f⟫)
    refine sum_bij' (fun p _ => (p.2.2.1,p.2.2.2,p.2.1,p.1)) (fun p _ => (p.2.2.2,p.2.2.1,p.1,p.2.1)) ?_ ?_ ?_ ?_ ?_ <;> simp +contextual
    --> ⊢ ∀ (a a_1 a_2 b : ℕ), a < n → a_1 < n → a_2 < n → b < n → ⟪w a, f⟫ * (K a_2 a * (K b a_1 * Γ a_2 b)) * ⟪w a_1, f⟫ = K a_2 a * ⟪w a, f⟫ * Γ a_2 b * (K b a_1 * ⟪w a_1, f⟫)
    intros; /-> a✝³ : a✝⁶ < n;  a✝² : a✝⁵ < n;  a✝¹ : a✝⁴ < n;  a✝ : b✝ < n  ⊢ ⟪w a✝⁶, f⟫ * (K a✝⁴ a✝⁶ * (K b✝ a✝⁵ * Γ a✝⁴ b✝)) * ⟪w a✝⁵, f⟫ = K a✝⁴ a✝⁶ * ⟪w a✝⁶, f⟫ * Γ a✝⁴ b✝ * (K b✝ a✝⁵ * ⟪w a✝⁵, f⟫) -/ ring
  have := sq_nonneg ‖lc n y w-f‖
  --> this : 0 ≤ ‖lc n y w - f‖ ^ 2
  rw [norm_sub_sq_real] at this; /-> this : 0 ≤ ‖lc n y w‖ ^ 2 - 2 * ⟪lc n y w, f⟫ + ‖f‖ ^ 2 -/ linarith [hΓ y]
def HI {X : Type} [MeasureSpace X] (f : X → ℝ) (a : ℝ) := Integrable f ∧ ∫ x, f x=a
section
variable {X : Type} [MeasureSpace X] {f g : X → ℝ} {a b : ℝ}
lemma HI.add (h : HI f a) (k : HI g b) : HI (fun x => f x+g x) (a+b) := ⟨h.1.add k.1,by rw [integral_add h.1 k.1,h.2,k.2]⟩
lemma HI.sub (h : HI f a) (k : HI g b) : HI (fun x => f x-g x) (a-b) := ⟨h.1.sub k.1,by rw [integral_sub h.1 k.1,h.2,k.2]⟩
lemma HI.cm (h : HI f a) (c : ℝ) : HI (fun x => c*f x) (c*a) := ⟨h.1.const_mul c,by rw [integral_const_mul,h.2]⟩
lemma HI.sum {ι} (s : Finset ι) {f : ι → X → ℝ} {a : ι → ℝ} (h : ∀ i∈s, HI (f i) (a i)) : HI (fun x => ∑ i∈s, f i x) (∑ i∈s, a i) := …  -- left out, as it's much like another proof
lemma HI.cg (h : HI f a) (e : ∀ x, f x=g x) (k : a=b) : HI g b := k ▸ funext e ▸ h
lemma HI.le (h : HI f a) (k : HI g b) (e : ∀ᵐ x, f x≤g x) : a≤b := h.2 ▸ k.2 ▸ integral_mono_ae h.1 k.1 e
lemma HI.pos (h : HI f a) (e : ∀ x, 0≤f x) : 0≤a := h.2 ▸ integral_nonneg e
lemma HI.of (h : Integrable f) : HI f (∫ x, f x) := ⟨h,rfl⟩
lemma HI.mp {Y : Type} [MeasureSpace Y] (h : HI f a) {e : Y → X} (m : MeasurePreserving e) : HI (fun y => f (e y)) a := …  -- left out, as it's much like another proof
end
lemma gaI {a} (h : 0<a) (R) : HI (ga a R) (vol a) := ⟨(gaD h R).int,ga_int h R⟩
def Hs (v u : ℝ) := Real.exp (-v⁻¹*u)/vol v⁻¹
lemma voli (v) : vol v⁻¹=Real.pi*v*(√Real.pi*√v) := by simp [vol,Real.sqrt_mul Real.pi_pos.le]
lemma Hp {v} (h : 0<v) (u) : 0<Hs v u := div_pos (Real.exp_pos _) (volp (inv_pos.2 h))
lemma Hcv {v w} (h : 0<v) (k : 0<w) (R S) : HI (fun x => Hs v (d2 x R)*Hs w (d2 x S)) (Hs (v+w) (d2 R S)) := by
  have p : 0<v⁻¹+w⁻¹ := by positivity
  refine (((gaI p (mid v⁻¹ R w⁻¹ S)).cm (Real.exp (-(v⁻¹*w⁻¹/(v⁻¹+w⁻¹))*d2 R S))).cm (vol v⁻¹*vol w⁻¹)⁻¹).cg (fun x => ?_) ?_
  --> x : Space
  --> ⊢ (vol v⁻¹ * vol w⁻¹)⁻¹ * (Real.exp (-(v⁻¹ * w⁻¹ / (v⁻¹ + w⁻¹)) * d2 R S) * ga (v⁻¹ + w⁻¹) (mid v⁻¹ R w⁻¹ S) x) = Hs v (d2 x R) * Hs w (d2 x S)
  · rw [← gamul p]; simp only [Hs,ga]; /-> ⊢ (vol v⁻¹ * vol w⁻¹)⁻¹ * (Real.exp (-v⁻¹ * d2 x R) * Real.exp (-w⁻¹ * d2 x S)) = Real.exp (-v⁻¹ * d2 x R) / vol v⁻¹ * (Real.exp (-w⁻¹ * d2 x S) / vol w⁻¹) -/ ring
  --> ⊢ (vol v⁻¹ * vol w⁻¹)⁻¹ * (Real.exp (-(v⁻¹ * w⁻¹ / (v⁻¹ + w⁻¹)) * d2 R S) * vol (v⁻¹ + w⁻¹)) = Hs (v + w) (d2 R S)
  rw [show v⁻¹*w⁻¹/(v⁻¹+w⁻¹)=(v+w)⁻¹ by field_simp; ring,show v⁻¹+w⁻¹=(v*w/(v+w))⁻¹ by field_simp; /-> ⊢ w + v = v + w -/ ring]
  --> ⊢ (vol v⁻¹ * vol w⁻¹)⁻¹ * (Real.exp (-(v + w)⁻¹ * d2 R S) * vol (v * w / (v + w))⁻¹) = Hs (v + w) (d2 R S)
  simp only [Hs,voli]; rw [Real.sqrt_div (by positivity),Real.sqrt_mul h.le]; /-> ⊢ (Real.pi * v * (√Real.pi * √v) * (Real.pi * w * (√Real.pi * √w)))⁻¹ * (Real.exp (-(v + w)⁻¹ * d2 R S) * (Real.pi * (v * w / (v + w)) * (√Real.pi * (√v * √w / √(v + w))))) = Real.exp (-(v + w)⁻¹ * d2 R S) / (Real.pi * (v + w) * (√Real.pi * √(v + w))) -/ field_simp
def CC (v u : ℝ) := ∫ t in Set.Ioi 0, Real.pi*Hs (v+t) u
def Cl (v u : ℝ) := 2/√Real.pi*∫ t in (0:ℝ)..(√v)⁻¹, Real.exp (-u*t^2)
lemma ftc (u s : ℝ) : HasDerivAt (fun s => ∫ t in (0:ℝ)..s, Real.exp (-u*t^2)) (Real.exp (-u*s^2)) s :=
  (Continuous.integral_hasStrictDerivAt (f:=fun t => Real.exp (-u*t^2)) (by fun_prop) 0 s).hasDerivAt
lemma Cld {v} (h : 0<v) (u) : HasDerivAt (Cl · u) (-(Real.pi*Hs v u)) v := by
  refine (((ftc u _).comp v ((Real.hasDerivAt_sqrt h.ne').fun_inv (by positivity))).const_mul (2/√Real.pi)).congr_deriv ?_
  --> ⊢ 2 / √Real.pi * (Real.exp (-u * (√v)⁻¹ ^ 2) * (-(1 / (2 * √v)) / √v ^ 2)) = -(Real.pi * Hs v u)
  rw [Hs,voli,inv_pow,Real.sq_sqrt h.le]; /-> ⊢ 2 / √Real.pi * (Real.exp (-u * v⁻¹) * (-(1 / (2 * √v)) / v)) = -(Real.pi * (Real.exp (-v⁻¹ * u) / (Real.pi * v * (√Real.pi * √v)))) -/ field_simp
lemma CCe {v} (h : 0<v) (u) : IntegrableOn (fun t => Real.pi*Hs (v+t) u) (Set.Ioi 0) ∧ CC v u=Cl v u := by
  have d (t) (m : t∈Set.Ici (0:ℝ)) : HasDerivAt (fun t => -Cl (v+t) u) (Real.pi*Hs (v+t) u) t := by
    simpa using ((Cld (add_pos_of_pos_of_nonneg h m) u).comp_const_add v t).fun_neg
  have l := (((ftc u 0).continuousAt.tendsto.comp (Real.tendsto_sqrt_atTop.comp (Filter.tendsto_atTop_add_const_left _ v Filter.tendsto_id)).inv_tendsto_atTop).const_mul (2/√Real.pi)).neg
  --> l : Filter.Tendsto (fun x => -(2 / √Real.pi * ((fun s => ∫ (t : ℝ) in 0..s, Real.exp (-u * t ^ 2)) ∘ ((fun x => √x) ∘ fun x => v + id x)⁻¹) x)) Filter.atTop (nhds (-(2 / √Real.pi * ∫ (t : ℝ) in 0..0, Real.exp (-u * t ^ 2))))
  have i := integrableOn_Ioi_deriv_of_nonneg' d (fun t m => (mul_pos Real.pi_pos (Hp (add_pos h m) u)).le) l
  --> i : IntegrableOn (fun x => Real.pi * Hs (v + x) u) (Set.Ioi 0) volume
  exact ⟨i,(integral_Ioi_of_hasDerivAt_of_tendsto' d i l).trans (by simp)⟩
lemma CC0 {u} (h : 0<u) : CC 0 u=1/√u := by
  have := integral_comp_rpow_Ioi (fun t => 2/√Real.pi*Real.exp (-u*t^2)) (p:=-(1/2)) (by norm_num)
  --> this : ∫ (x : ℝ) in Set.Ioi 0, (|(-(1 / 2))| * x ^ (-(1 / 2) - 1)) • (2 / √Real.pi * Real.exp (-u * (x ^ (-(1 / 2))) ^ 2)) = ∫ (y : ℝ) in Set.Ioi 0, 2 / √Real.pi * Real.exp (-u * y ^ 2)
  rw [integral_const_mul,integral_gaussian_Ioi,Real.sqrt_div Real.pi_pos.le] at this
  --> this : … = 2 / √Real.pi * (√Real.pi / √u / 2)
  refine (setIntegral_congr_fun measurableSet_Ioi fun t (m : 0<t) => ?_).trans (this.trans (by field_simp))
  --> t : ℝ;  m : 0 < t
  --> ⊢ Real.pi * Hs (0 + t) u = (|(-(1 / 2))| * t ^ (-(1 / 2) - 1)) • (2 / √Real.pi * Real.exp (-u * (t ^ (-(1 / 2))) ^ 2))
  rw [Real.rpow_sub_one m.ne',Real.rpow_neg m.le,← Real.sqrt_eq_rpow,zero_add,Hs,voli,inv_pow,Real.sq_sqrt m.le]; norm_num; /-> ⊢ Real.pi * (Real.exp (-(t⁻¹ * u)) / (Real.pi * t * (√Real.pi * √t))) = 1 / 2 * ((√t)⁻¹ / t) * (2 / √Real.pi * Real.exp (-(u * t⁻¹))) -/ field_simp
lemma Ccv {v w} (h : 0<v) (k : 0≤w) (R S) : HI (fun x => Hs v (d2 x R)*CC w (d2 x S)) (Cl (v+w) (d2 R S)) := by
  have c := CCe (add_pos_of_pos_of_nonneg h k) (d2 R S)
  --> c : IntegrableOn (fun t => Real.pi * Hs (v + w + t) (d2 R S)) (Set.Ioi 0) volume ∧ CC (v + w) (d2 R S) = Cl (v + w) (d2 R S)
  have a (t : ℝ) (m : 0<t) : HI (fun x => Hs v (d2 x R)*(Real.pi*Hs (w+t) (d2 x S))) (Real.pi*Hs (v+w+t) (d2 R S)) :=
    ((Hcv h (add_pos_of_nonneg_of_pos k m) R S).cm Real.pi).cg (fun _ => by ring) (by rw [add_assoc])
  have m := ae_restrict_mem (μ:=volume) (measurableSet_Ioi (a:=(0:ℝ)))
  --> m : ∀ᵐ (x : ℝ) ∂volume.restrict (Set.Ioi 0), x ∈ Set.Ioi 0
  have i : Integrable (fun p : Space×ℝ => Hs v (d2 p.1 R)*(Real.pi*Hs (w+p.2) (d2 p.1 S))) (volume.prod (volume.restrict (Set.Ioi 0))) := by
    refine (integrable_prod_iff' (Measurable.aestronglyMeasurable (by unfold Hs vol d2; fun_prop))).2 ⟨m.mono fun t m => (a t m).1,c.1.congr (m.mono fun t m => ?_)⟩
    --> t : ℝ;  m : t ∈ Set.Ioi 0
    --> ⊢ (fun t => Real.pi * Hs (v + w + t) (d2 R S)) t = (fun y => ∫ (x : Space), ‖Hs v (d2 (x, y).1 R) * (Real.pi * Hs (w + (x, y).2) (d2 (x, y).1 S))‖) t
    dsimp only; rw [← (a t m).2]; congr 1; ext x
    --> x : Space
    --> ⊢ (fun x => Hs v (d2 x R) * (Real.pi * Hs (w + t) (d2 x S))) x = ‖Hs v (d2 x R) * (Real.pi * Hs (w + t) (d2 x S))‖
    exact (Real.norm_of_nonneg (mul_pos (Hp h _) (mul_pos Real.pi_pos (Hp (add_pos_of_nonneg_of_pos k m) _))).le).symm
  simp only [← c.2,CC,← integral_const_mul]
  --> ⊢ HI (fun x => ∫ (a : ℝ) in Set.Ioi 0, Hs v (d2 x R) * (Real.pi * Hs (w + a) (d2 x S))) (∫ (t : ℝ) in Set.Ioi 0, Real.pi * Hs (v + w + t) (d2 R S))
  exact ⟨i.integral_prod_left,(integral_integral_swap i).trans (integral_congr_ae (m.mono fun t m => (a t m).2))⟩
lemma Ccv1 {v w} (h : 0<v) (k : 0<w) (R S) : HI (fun x => Hs v (d2 x R)*Cl w (d2 x S)) (Cl (v+w) (d2 R S)) := by simpa only [(CCe k _).2] using Ccv h k.le R S
lemma d2r (x R) : √(d2 x R)=‖x-R‖ := by simp [d2n]
lemma npos {x R : Space} (h : x≠R) : 0<‖x-R‖ := norm_sub_pos_iff.2 h
lemma Ccv0 {v} (h : 0<v) (R S) : HI (fun x => Hs v (d2 x R)*(1/‖x-S‖)) (Cl v (d2 R S)) := by
  have a := Ccv h le_rfl R S
  --> a : HI (fun x => Hs v (d2 x R) * CC 0 (d2 x S)) (Cl (v + 0) (d2 R S))
  have e : (fun x => Hs v (d2 x R)*CC 0 (d2 x S))=ᵐ[volume] fun x => Hs v (d2 x R)*(1/‖x-S‖) := (volume.ae_ne S).mono fun x m => by
    --> x : Space;  m : x ≠ S
    --> ⊢ (fun x => Hs v (d2 x R) * CC 0 (d2 x S)) x = (fun x => Hs v (d2 x R) * (1 / ‖x - S‖)) x
    dsimp only; /-> ⊢ Hs v (d2 x R) * CC 0 (d2 x S) = Hs v (d2 x R) * (1 / ‖x - S‖) -/ rw [CC0 (by rw [d2n]; exact pow_pos (npos m) 2),d2r]
  exact ⟨a.1.congr e,by rw [← integral_congr_ae e,a.2,add_zero]⟩
lemma Cee {v w} (h : 0<v) (k : 0<w) (R S) : HI (fun p : Space×Space => Hs v (d2 p.1 R)*(Hs w (d2 p.2 S)*(1/‖p.1-p.2‖))) (Cl (v+w) (d2 R S)) := by
  have a (x) : HI (fun y => Hs v (d2 x R)*(Hs w (d2 y S)*(1/‖x-y‖))) (Hs v (d2 x R)*Cl w (d2 x S)) :=
    ((Ccv0 k S x).cg (fun y => by rw [norm_sub_rev]) (by rw [d2c])).cm _
  have b := Ccv1 h k R S
  --> b : HI (fun x => Hs v (d2 x R) * Cl w (d2 x S)) (Cl (v + w) (d2 R S))
  have i : Integrable (fun p : Space×Space => Hs v (d2 p.1 R)*(Hs w (d2 p.2 S)*(1/‖p.1-p.2‖))) (volume.prod volume) := by
    refine (integrable_prod_iff (Measurable.aestronglyMeasurable (by unfold Hs d2; fun_prop))).2 ⟨.of_forall fun x => (a x).1,b.1.congr (.of_forall fun x => ?_)⟩
    --> x : Space
    --> ⊢ (fun x => Hs v (d2 x R) * Cl w (d2 x S)) x = (fun x => ∫ (y : Space), ‖Hs v (d2 (x, y).1 R) * (Hs w (d2 (x, y).2 S) * (1 / ‖(x, y).1 - (x, y).2‖))‖) x
    dsimp only; rw [← (a x).2]; congr 1; ext y; /-> y : Space  ⊢ (fun y => Hs v (d2 x R) * (Hs w (d2 y S) * (1 / ‖x - y‖))) y = ‖Hs v (d2 x R) * (Hs w (d2 y S) * (1 / ‖x - y‖))‖ -/ simp [abs_of_pos (Hp h _),abs_of_pos (Hp k _)]
  exact ⟨i,(integral_prod _ i).trans (by simp only [(a _).2,b.2])⟩
lemma Clb (v u) (h : 0<v) : Cl v u=2/√Real.pi/√v*Numerics.boys 0 (u/v) := by
  have := intervalIntegral.smul_integral_comp_mul_left (a:=0) (b:=1) (fun t => Real.exp (-u*t^2)) (√v)⁻¹
  --> this : (√v)⁻¹ • ∫ (x : ℝ) in 0..1, Real.exp (-u * ((√v)⁻¹ * x) ^ 2) = ∫ (x : ℝ) in (√v)⁻¹ * 0..(√v)⁻¹ * 1, Real.exp (-u * x ^ 2)
  rw [mul_zero,mul_one] at this; rw [Cl,← this,Numerics.boys]; simp [mul_pow,h.le,div_eq_mul_inv,mul_assoc]
lemma Cle (v) {r : ℝ} (h : 0<r) : Cl v (r^2)=Numerics.erf (r/√v)/r := by
  have := intervalIntegral.smul_integral_comp_mul_left (a:=0) (b:=(√v)⁻¹) (fun t => Real.exp (-t^2)) r
  --> this : r • ∫ (x : ℝ) in 0..(√v)⁻¹, Real.exp (-(r * x) ^ 2) = ∫ (x : ℝ) in r * 0..r * (√v)⁻¹, Real.exp (-x ^ 2)
  rw [mul_zero,← div_eq_mul_inv] at this; rw [Cl,Numerics.erf,← this]; simp only [mul_pow,neg_mul,smul_eq_mul]; /-> this : r • ∫ (x : ℝ) in 0..(√v)⁻¹, Real.exp (-(r * x) ^ 2) = ∫ (x : ℝ) in 0..r / √v, Real.exp (-x ^ 2)  ⊢ 2 / √Real.pi * ∫ (t : ℝ) in 0..(√v)⁻¹, Real.exp (-(r ^ 2 * t ^ 2)) = 2 / √Real.pi * (r * ∫ (x : ℝ) in 0..(√v)⁻¹, Real.exp (-(r ^ 2 * x ^ 2))) / r -/ field_simp
lemma Clz (v) : Cl v 0=2/√Real.pi/√v := by simp [Cl,div_eq_mul_inv]
lemma Cpsd {ι} (s : Finset ι) (c v : ι → ℝ) (R : ι → Space) (h : ∀ i, 0<v i) : 0≤∑ i∈s, ∑ j∈s, c i*c j*Cl (v i+v j) (d2 (R i) (R j)) := by
  have e (i j) := CCe (add_pos (h i) (h j)) (d2 (R i) (R j))
  --> e : ∀ (i j : ι), IntegrableOn (fun t => Real.pi * Hs (v i + v j + t) (d2 (R i) (R j))) (Set.Ioi 0) volume ∧ CC (v i + v j) (d2 (R i) (R j)) = Cl (v i + v j) (d2 (R i) (R j))
  simp only [← (e _ _).2,CC,← integral_const_mul]
  --> ⊢ 0 ≤ ∑ x ∈ s, ∑ x_1 ∈ s, ∫ (a : ℝ) in Set.Ioi 0, c x * c x_1 * (Real.pi * Hs (v x + v x_1 + a) (d2 (R x) (R x_1)))
  rw [← sum_product',← integral_finset_sum _ fun p _ => (e p.1 p.2).1.const_mul _]
  --> ⊢ 0 ≤ ∫ (a : ℝ) in Set.Ioi 0, ∑ i ∈ s ×ˢ s, c i.1 * c i.2 * (Real.pi * Hs (v i.1 + v i.2 + a) (d2 (R i.1) (R i.2)))
  refine setIntegral_nonneg measurableSet_Ioi fun t (m : 0<t) => ?_
  --> t : ℝ;  m : 0 < t
  --> ⊢ 0 ≤ ∑ i ∈ s ×ˢ s, c i.1 * c i.2 * (Real.pi * Hs (v i.1 + v i.2 + t) (d2 (R i.1) (R i.2)))
  have p (i) := add_pos (h i) (half_pos m)
  --> p : ∀ (i : ι), 0 < v i + t / 2
  refine ((HI.sum (s×ˢs) fun q _ => ((Hcv (p q.1) (p q.2) (R q.1) (R q.2)).cm Real.pi).cm (c q.1*c q.2)).pos fun x => ?_).trans_eq (by congr! 4; /-> x✝ : ι × ι;  a✝ : x✝ ∈ s ×ˢ s  ⊢ v x✝.1 + t / 2 + (v x✝.2 + t / 2) = v x✝.1 + v x✝.2 + t -/ ring)
  --> x : Space
  --> ⊢ 0 ≤ ∑ i ∈ s ×ˢ s, c i.1 * c i.2 * (Real.pi * (Hs (v i.1 + t / 2) (d2 x (R i.1)) * Hs (v i.2 + t / 2) (d2 x (R i.2))))
  refine (by positivity : 0≤(∑ i∈s, c i*Hs (v i+t/2) (d2 x (R i)))^2*Real.pi).trans_eq ?_
  --> ⊢ (∑ i ∈ s, c i * Hs (v i + t / 2) (d2 x (R i))) ^ 2 * Real.pi = …
  rw [sq,sum_mul_sum,← sum_product',sum_mul]; congr! 1; /-> x✝ : ι × ι;  a✝ : x✝ ∈ s ×ˢ s  ⊢ c x✝.1 * Hs (v x✝.1 + t / 2) (d2 x (R x✝.1)) * (c x✝.2 * Hs (v x✝.2 + t / 2) (d2 x (R x✝.2))) * Real.pi = c x✝.1 * c x✝.2 * (Real.pi * (Hs (v x✝.1 + t / 2) (d2 x (R x✝.1)) * Hs (v x✝.2 + t / 2) (d2 x (R x✝.2)))) -/ ring
def bj (j : ℕ) : ℝ := 1/(6+j)
lemma bjp (j) : 0<bj j := by unfold bj; /-> ⊢ 0 < 1 / (6 + ↑j) -/ positivity
def pj (j : ℕ) : ℝ := (if j=0 then 1.00125 else if j=2 then 6 else if j=4 then 1 else -4)*(bj j*√(bj j))
def PS := ∑ j∈range 5, pj j
def cj (j) := pj j/PS
def MM (v l u : ℝ) := ∑ j∈range 5, cj j*Cl (v+l*bj j) u
def EE (v l r : ℝ) := ∑ j∈range 5, cj j*Numerics.erf (r/√(v+l*bj j))
def KS := (∑ i∈range 5, ∑ j∈range 5, cj i*cj j*(2/√Real.pi/√(bj i+bj j)))/2
lemma MMe (v l) {r} (h : 0<r) : MM v l (r^2)=EE v l r/r := by simp only [MM,EE,Cle _ h,sum_div,mul_div_assoc]
section
variable (ps : 0<PS)
include ps
lemma mp0 {l u s t : ℝ} (h : 0<l) (k : 0≤u) (a : 0 ≤ s) (b : 0≤t) : 0≤∑ j∈range 5, cj j*(s+t*bj j)*Hs (l*bj j) u := by
  obtain ⟨z,hz⟩ : ∃ z, z=Real.exp (-(u/l)) := ⟨_,rfl⟩
  have z1 : 0≤1-z := by simp [hz]; /-> ⊢ 0 ≤ u / l -/ positivity
  have z0 : 0<z := hz ▸ Real.exp_pos _
  have e (j : ℕ) : cj j*(s+t*bj j)*Hs (l*bj j) u=(PS*vol l⁻¹)⁻¹*((if j=0 then 1.00125 else if j=2 then 6 else if j=4 then 1 else -4)*(s+t*bj j)*z^(6+j)) := by
    have := bjp j
    --> this : 0 < bj j
    rw [hz,← Real.exp_nat_mul,Hs,show -(l*bj j)⁻¹*u=(6+j:ℕ)*-(u/l) by simp [bj]; ring,voli,voli,cj,pj,Real.sqrt_mul h.le]; /-> ⊢ … * (bj j * √(bj j)) / PS * (s + t * bj j) * (Real.exp (↑(6 + j) * -(u / l)) / (Real.pi * (l * bj j) * (√Real.pi * (√l * √(bj j))))) = (PS * (Real.pi * l * (√Real.pi * √l)))⁻¹ * ((if j = 0 then 1.00125 else if j = 2 then 6 else if j = 4 then 1 else -4) * (s + t * bj j) * Real.exp (↑(6 + j) * -(u / l))) -/ field_simp
  simp only [e,← mul_sum]; refine mul_nonneg (by rw [voli]; positivity) ?_
  --> ⊢ 0 ≤ ∑ i ∈ range 5, (if i = 0 then 1.00125 else if i = 2 then 6 else if i = 4 then 1 else -4) * (s + t * bj i) * z ^ (6 + i)
  obtain ⟨y,rfl⟩ : ∃ y, z=1-y := ⟨1-z,by ring⟩
  --> ⊢ 0 ≤ ∑ i ∈ range 5, … * (1 - y) ^ (6 + i)
  have : 0≤y := by linarith
  refine (by positivity : 0≤(1-y)^6*(s*(1/800+y^4)+t*(1/4800+(1+6*y+21*y^2+56*y^3+126*y^4)/1260))).trans_eq ?_
  --> ⊢ (1 - y) ^ 6 * (s * (1 / 800 + y ^ 4) + t * (1 / 4800 + (1 + 6 * y + 21 * y ^ 2 + 56 * y ^ 3 + 126 * y ^ 4) / 1260)) = …
  norm_num [sum_range_succ,bj]; /-> ⊢ … = 801 / 800 * (s + t * (1 / 6)) * (1 - y) ^ 6 + -(4 * (s + t * (1 / 7)) * (1 - y) ^ 7) + 6 * (s + t * (1 / 8)) * (1 - y) ^ 8 + -(4 * (s + t * (1 / 9)) * (1 - y) ^ 9) + (s + t * (1 / 10)) * (1 - y) ^ 10 -/ ring
lemma mp1 {v l u s t : ℝ} (hv : 0≤v) (h : 0<l) (k : 0≤u) (a : 0 ≤ s) (b : 0≤t) : 0≤∑ j∈range 5, cj j*(s+t*bj j)*Hs (v+l*bj j) u := by
  rcases hv.eq_or_lt with rfl|hv
  --> hv : 0 ≤ 0  ⊢ 0 ≤ ∑ j ∈ range 5, cj j * (s + t * bj j) * Hs (0 + l * bj j) u
  · simpa using mp0 ps h k a b
  --> hv : 0 < v
  rw [show u=d2 (V3 √u 0 0) 0 by simp [d2,k]]
  --> ⊢ 0 ≤ ∑ j ∈ range 5, cj j * (s + t * bj j) * Hs (v + l * bj j) (d2 (V3 (√u) 0 0) 0)
  refine (HI.sum _ fun j _ => (Hcv hv (mul_pos h (bjp j)) _ _).cm _).pos fun x => ?_
  --> x : Space
  --> ⊢ 0 ≤ ∑ i ∈ range 5, cj i * (s + t * bj i) * (Hs v (d2 x (V3 (√u) 0 0)) * Hs (l * bj i) (d2 x 0))
  simp only [mul_left_comm _ (Hs v _),← mul_sum]; /-> ⊢ 0 ≤ Hs v (d2 x (V3 (√u) 0 0)) * ∑ i ∈ range 5, cj i * (s + t * bj i) * Hs (l * bj i) (d2 x 0) -/ exact mul_nonneg (Hp hv _).le (mp0 ps h (d2p ..) a b)
lemma MMa {v l m u : ℝ} (hv : 0≤v) (h : 0<l) (k : 0≤u) (e : l≤ m) : MM v m u≤MM v l u := by
  have d (l : ℝ) (h : 0<l) : HasDerivAt (MM v · u) (-Real.pi*∑ j∈range 5, cj j*(0+1*bj j)*Hs (v+l*bj j) u) l := by
    rw [mul_sum]; exact HasDerivAt.fun_sum fun j _ => by
      --> j : ℕ;  x✝ : j ∈ range 5
      --> ⊢ HasDerivAt (fun x => cj j * Cl (v + x * bj j) u) (-Real.pi * (cj j * (0 + 1 * bj j) * Hs (v + l * bj j) u)) l
      have := ((Cld (add_pos_of_nonneg_of_pos hv (mul_pos h (bjp j))) u).comp l (((hasDerivAt_id' l).mul_const (bj j)).const_add v)).const_mul (cj j)
      --> this : HasDerivAt (fun y => cj j * ((fun x => Cl x u) ∘ fun x => v + x * bj j) y) (cj j * (-(Real.pi * Hs (v + l * bj j) u) * (1 * bj j))) l
      exact this.congr_deriv (by ring)
  exact antitoneOn_of_hasDerivWithinAt_nonpos (convex_Ioi 0) (fun x h => (d x h).continuousAt.continuousWithinAt) (fun x h => (d x (interior_subset h)).hasDerivWithinAt) (fun x h => mul_nonpos_of_nonpos_of_nonneg (by simp [Real.pi_pos.le]) (mp1 ps hv (interior_subset h) k le_rfl zero_le_one)) h (h.trans_le e) e
lemma EEm {v l : ℝ} (hv : 0≤v) (h : 0<l) : Monotone (EE v l) := by
  refine monotone_of_hasDerivAt_nonneg (f':=fun r => 2*Real.pi*∑ j∈range 5, cj j*(v+l*bj j)*Hs (v+l*bj j) (r^2)) (fun r => ?_) fun r => mul_nonneg (by positivity) (mp1 ps hv h (sq_nonneg r) hv h.le)
  --> r : ℝ
  --> ⊢ HasDerivAt (EE v l) (2 * Real.pi * ∑ j ∈ range 5, cj j * (v + l * bj j) * Hs (v + l * bj j) (r ^ 2)) r
  rw [mul_sum]; refine HasDerivAt.fun_sum fun j _ => ?_
  --> j : ℕ;  x✝ : j ∈ range 5
  --> ⊢ HasDerivAt (fun y => cj j * Numerics.erf (y / √(v + l * bj j))) (2 * Real.pi * (cj j * (v + l * bj j) * Hs (v + l * bj j) (r ^ 2))) r
  have p := add_pos_of_nonneg_of_pos hv (mul_pos h (bjp j)); generalize v+l*bj j=w at *
  --> w : ℝ;  p : 0 < w
  --> ⊢ HasDerivAt (fun y => cj j * Numerics.erf (y / √w)) (2 * Real.pi * (cj j * w * Hs w (r ^ 2))) r
  have := (((ftc 1 _).comp r ((hasDerivAt_id' r).div_const √w)).const_mul (2/√Real.pi)).const_mul (cj j)
  --> this : HasDerivAt (fun y => cj j * (2 / √Real.pi * ((fun s => ∫ (t : ℝ) in 0..s, Real.exp (-1 * t ^ 2)) ∘ fun x => x / √w) y)) (cj j * (2 / √Real.pi * (Real.exp (-1 * (r / √w) ^ 2) * (1 / √w)))) r
  simp only [neg_one_mul] at this; refine this.congr_deriv ?_
  --> this : HasDerivAt (fun y => cj j * (2 / √Real.pi * ((fun s => ∫ (t : ℝ) in 0..s, Real.exp (-t ^ 2)) ∘ fun x => x / √w) y)) (cj j * (2 / √Real.pi * (Real.exp (-(r / √w) ^ 2) * (1 / √w)))) r
  --> ⊢ cj j * (2 / √Real.pi * (Real.exp (-(r / √w) ^ 2) * (1 / √w))) = 2 * Real.pi * (cj j * w * Hs w (r ^ 2))
  rw [Hs,voli,div_pow,Real.sq_sqrt p.le]; /-> ⊢ cj j * (2 / √Real.pi * (Real.exp (-(r ^ 2 / w)) * (1 / √w))) = 2 * Real.pi * (cj j * w * (Real.exp (-w⁻¹ * r ^ 2) / (Real.pi * w * (√Real.pi * √w)))) -/ field_simp
lemma EE1 {v l : ℝ} (hv : 0≤v) (h : 0<l) (r) : EE v l r≤1 := by
  refine (EEm ps hv h).ge_of_tendsto ?_ r
  --> ⊢ Filter.Tendsto (EE v l) Filter.atTop (nhds 1)
  have t := (intervalIntegral_tendsto_integral_Ioi 0 (integrable_exp_neg_mul_sq one_pos).integrableOn Filter.tendsto_id).const_mul (2/√Real.pi)
  --> t : Filter.Tendsto (fun x => 2 / √Real.pi * ∫ (x : ℝ) in 0..id x, Real.exp (-1 * x ^ 2)) Filter.atTop (nhds (2 / √Real.pi * ∫ (x : ℝ) in Set.Ioi 0, Real.exp (-1 * x ^ 2) ∂volume))
  rw [integral_gaussian_Ioi,show 2/√Real.pi*(√(Real.pi/1)/2)=1 by rw [div_one]; field_simp] at t; simp only [neg_one_mul] at t
  rw [show (1:ℝ)=∑ j∈range 5, cj j*1 by simp only [mul_one,cj,← sum_div]; /-> ⊢ 1 = (∑ i ∈ range 5, pj i) / PS -/ exact (div_self ps.ne').symm]
  --> ⊢ Filter.Tendsto (EE v l) Filter.atTop (nhds (∑ j ∈ range 5, cj j * 1))
  exact tendsto_finset_sum _ fun j _ => (t.comp (Filter.tendsto_id.atTop_div_const (by have := bjp j; positivity))).const_mul _
lemma pairle {l m : ℝ} (h : 0<l) (k : 0< m) {x y : Space} (n : x≠y) : ∑ i∈range 5, ∑ j∈range 5, cj i*cj j*Cl (l*bj i+m*bj j) (d2 x y)≤1/‖x-y‖ := by
  have a {l : ℝ} (h : 0<l) {x} (n : x≠y) : ∑ j∈range 5, cj j*Cl (l*bj j) (d2 x y)≤1/‖x-y‖ := by
    grw [← EE1 ps le_rfl h ‖x-y‖]; rw [← MMe _ _ (npos n)]; /-> ⊢ ∑ j ∈ range 5, cj j * Cl (l * bj j) (d2 x y) ≤ MM 0 l (‖x - y‖ ^ 2) -/ simp [MM,d2n]
  refine le_trans ((HI.sum _ fun i _ => HI.sum _ fun j _ => (Ccv1 (mul_pos h (bjp i)) (mul_pos k (bjp j)) x y).cm _).le (HI.sum _ fun i _ => (Ccv0 (mul_pos h (bjp i)) x y).cm _) ((volume.ae_ne y).mono fun z n => ?_)) (a h n)
  --> z : Space;  n : z ≠ y
  --> ⊢ ∑ i ∈ range 5, ∑ i_1 ∈ range 5, cj i * cj i_1 * (Hs (l * bj i) (d2 z x) * Cl (m * bj i_1) (d2 z y)) ≤ ∑ i ∈ range 5, cj i * (Hs (l * bj i) (d2 z x) * (1 / ‖z - y‖))
  have := mul_le_mul_of_nonneg_left (a k n) (mp0 ps h (d2p z x) zero_le_one le_rfl)
  --> this : (∑ j ∈ range 5, cj j * (1 + 0 * bj j) * Hs (l * bj j) (d2 z x)) * ∑ j ∈ range 5, cj j * Cl (m * bj j) (d2 z y) ≤ (∑ j ∈ range 5, cj j * (1 + 0 * bj j) * Hs (l * bj j) (d2 z x)) * (1 / ‖z - y‖)
  simp only [sum_range_succ,sum_range_zero] at this ⊢; linear_combination this
omit ps in
lemma half {N} (X : Fin N → Space) : ∑ i, ∑ j, 1/‖X i-X j‖=2*∑ i, ∑ j∈Iio i, 1/‖X i-X j‖ := …  -- left out, as it's much like another proof
lemma onsager {N} {X : Fin N → Space} (inj : ∀ i j, i≠j → X i≠X j) (κ : Fin N → ℝ) (hk : ∀ i, 0<κ i) {ι} (s : Finset ι) (q v : ι → ℝ) (R : ι → Space) (hv : ∀ a, 0<v a) :
    ∑ i, (∑ a∈s, q a*MM (v a) (1/κ i^2) (d2 (X i) (R a))-KS*κ i)-(∑ a∈s, ∑ b∈s, q a*q b*Cl (v a+v b) (d2 (R a) (R b)))/2≤∑ i, ∑ j∈Iio i, 1/‖X i-X j‖ := by
  have l (i) : 0<1/κ i^2 := by have := hk i; /-> this : 0 < κ i -/ positivity
  have P := Cpsd ((univ×ˢrange 5).disjSum s) (Sum.elim (fun p : Fin N×ℕ => cj p.2) (-q ·)) (Sum.elim (fun p => 1/κ p.1^2*bj p.2) v) (Sum.elim (X ·.1) R) (by rintro (p|a); /-> p : Fin N × ℕ  ⊢ 0 < Sum.elim (fun p => 1 / κ p.1 ^ 2 * bj p.2) v (Sum.inl p) -/ exacts [mul_pos (l _) (bjp _),hv a])
  --> P : 0 ≤ ∑ i ∈ (univ ×ˢ range 5).disjSum s, ∑ j ∈ (univ ×ˢ range 5).disjSum s, Sum.elim (fun p => cj p.2) (fun x => -q x) i * Sum.elim (fun p => cj p.2) (fun x => -q x) j * Cl (Sum.elim (fun p => 1 / κ p.1 ^ 2 * bj p.2) v i + Sum.elim (fun p => 1 / κ p.1 ^ 2 * bj p.2) v j) (d2 (Sum.elim (fun x => X x.1) R i) (Sum.elim (fun x => X x.1) R j))
  simp only [sum_disjSum,Sum.elim_inl,Sum.elim_inr,sum_add_distrib,neg_mul,mul_neg,neg_neg,sum_neg_distrib] at P
  rw [sum_comm (s:=s) (t:=univ×ˢrange 5)] at P
  simp only [sum_product,sum_comm (s:=range 5) (t:=univ),sum_comm (s:=range 5) (t:=s),add_comm (_*bj _) (v _),d2c (R _) (X _),mul_comm (cj _) (q _)] at P
  --> P : 0 ≤ ∑ x, ∑ y, ∑ x_1 ∈ range 5, ∑ x_2 ∈ range 5, cj x_1 * cj x_2 * Cl (1 / κ x ^ 2 * bj x_1 + 1 / κ y ^ 2 * bj x_2) (d2 (X x) (X y)) + -∑ x, ∑ y ∈ s, ∑ x_1 ∈ range 5, q y * cj x_1 * Cl (v y + 1 / κ x ^ 2 * bj x_1) (d2 (X x) (R y)) + -(∑ x, ∑ y ∈ s, ∑ x_1 ∈ range 5, q y * cj x_1 * Cl (v y + 1 / κ x ^ 2 * bj x_1) (d2 (X x) (R y)) + -∑ x ∈ s, ∑ x_1 ∈ s, q x * q x_1 * Cl (v x + v x_1) (d2 (R x) (R x_1)))
  have b (i j) : ∑ a∈range 5, ∑ b∈range 5, cj a*cj b*Cl (1/κ i^2*bj a+1/κ j^2*bj b) (d2 (X i) (X j))≤1/‖X i-X j‖+if i=j then 2*(KS*κ i) else 0 := by
    split_ifs with e
    --> e : i = j  ⊢ … ≤ 1 / ‖X i - X j‖ + 2 * (KS * κ i)
    · subst e; simp only [sub_self,norm_zero,div_zero,zero_add,d2s,Clz,← mul_add,Real.sqrt_mul (l i).le,KS,sum_div,sum_mul,mul_sum]
      --> ⊢ ∑ x ∈ range 5, ∑ x_1 ∈ range 5, cj x * cj x_1 * (2 / √Real.pi / (√(1 / κ i ^ 2) * √(bj x + bj x_1))) ≤ ∑ x ∈ range 5, ∑ i_1 ∈ range 5, 2 * (cj x * cj i_1 * (2 / √Real.pi / √(bj x + bj i_1)) / 2 * κ i)
      refine le_of_eq (sum_congr rfl fun _ _ => sum_congr rfl fun _ _ => ?_); simp [(hk i).le]; /-> x✝² : x✝³ ∈ range 5;  x✝ : x✝¹ ∈ range 5  ⊢ cj x✝³ * cj x✝¹ * (2 / √Real.pi / ((κ i)⁻¹ * √(bj x✝³ + bj x✝¹))) = 2 * (cj x✝³ * cj x✝¹ * (2 / √Real.pi / √(bj x✝³ + bj x✝¹)) / 2 * κ i) -/ field_simp
    --> e : ¬i = j  ⊢ … ≤ 1 / ‖X i - X j‖ + 0
    · rw [add_zero]; /-> ⊢ … ≤ 1 / ‖X i - X j‖ -/ exact pairle ps (l i) (l j) (inj i j e)
  have c := sum_le_sum (s:=univ) fun i _ => sum_le_sum (s:=univ) fun j _ => b i j
  --> c : ∑ i, ∑ i_1, ∑ a ∈ range 5, ∑ b ∈ range 5, cj a * cj b * Cl (1 / κ i ^ 2 * bj a + 1 / κ i_1 ^ 2 * bj b) (d2 (X i) (X i_1)) ≤ ∑ i, ∑ i_1, (1 / ‖X i - X i_1‖ + if i = i_1 then 2 * (KS * κ i) else 0)
  simp only [sum_add_distrib,sum_ite_eq,mem_univ,if_true,half] at c; rw [← mul_sum] at c
  --> c : … ≤ 2 * ∑ i, ∑ j < i, 1 / ‖X i - X j‖ + 2 * ∑ i, KS * κ i
  simp only [MM,mul_sum,sum_sub_distrib,← mul_assoc]; /-> ⊢ ∑ x, ∑ a ∈ s, ∑ x_1 ∈ range 5, q a * cj x_1 * Cl (v a + 1 / κ x ^ 2 * bj x_1) (d2 (X x) (R a)) - ∑ x, KS * κ x - … ≤ ∑ i, ∑ j < i, 1 / ‖X i - X j‖ -/ linarith
end
lemma findi (r : ℕ → ℝ) (x : ℝ) (h : r 0≤x) (n : ℕ) : ∃ i, i<n+1 ∧ r i≤x ∧ (i=n ∨ x≤r (i+1)) := by
  by_contra! c
  --> c : ∀ i < n + 1, r i ≤ x → i ≠ n ∧ r (i + 1) < x  ⊢ False
  have : ∀ i≤n, r i≤x := by
    intro i; induction i with
    --> ⊢ 0 ≤ n → r 0 ≤ x
    | zero => exact fun _ => h
    --> i : ℕ;  k : i ≤ n → r i ≤ x  ⊢ i + 1 ≤ n → r (i + 1) ≤ x
    | succ i k => exact fun m => (c i (by omega) (k (by omega))).2.le
  exact (c n (by omega) (this n le_rfl)).1 rfl
lemma radial (ps : 0<PS) {m n : ℕ} {q v r δ : ℕ → ℝ} {Z k e η : ℝ} {V : ℝ → ℝ} (hq : ∀ i, 0≤q i) (hv : ∀ i, 0<v i) (hk : 0<k) (hr : ∀ i, 0<r i) (hd : ∀ i, 0≤δ i)
    (he : 0≤e) (hη : 0≤η) (Va : Antitone V) (Vp : ∀ u, 0≤V u) (hZ : Z≤∑ a∈range m, q a) (h0 : (∑ a∈range m, q a)*r 0≤e)
    (h : ∀ i<n+1, (∑ a∈range m, q a*(1-EE (v a) (1/(k+δ i)^2) (r i)))/r i+KS*δ i≤η+if i=n then 0 else V (r (i+1)^2)+e/r (i+1)^2)
    {x : ℝ} (hx : 0<x) : ∃ d, 0≤d ∧ Z/x-∑ a∈range m, q a*MM (v a) (1/(k+d)^2) (x^2)+KS*d≤η+(V (x^2)+e/x^2) := by
  have A (d y : ℝ) (p : 0≤d) (l : y≤x) : Z/x-∑ a∈range m, q a*MM (v a) (1/(k+d)^2) (x^2)≤(∑ a∈range m, q a*(1-EE (v a) (1/(k+d)^2) y))/x := by
    grw [hZ]; simp only [sum_div,← sum_sub_distrib,MMe _ _ hx]; refine sum_le_sum fun a _ => ?_
    --> a : ℕ;  x✝ : a ∈ range m
    --> ⊢ q a / x - q a * (EE (v a) (1 / (k + d) ^ 2) x / x) ≤ q a * (1 - EE (v a) (1 / (k + d) ^ 2) y) / x
    have := hq a; grw [EEm ps (hv a).le (by positivity : 0<1/(k+d)^2) l]; /-> this : 0 ≤ q a  ⊢ q a / x - q a * (EE (v a) (1 / (k + d) ^ 2) x / x) ≤ q a * (1 - EE (v a) (1 / (k + d) ^ 2) x) / x -/ exact le_of_eq (by ring)
  have := Vp (x^2)
  --> this : 0 ≤ V (x ^ 2)
  rcases le_total x (r 0) with l|l
  --> l : x ≤ r 0
  · refine ⟨0,le_rfl,?_⟩; grw [A 0 0 le_rfl hx.le]
    --> ⊢ (∑ a ∈ range m, q a * (1 - EE (v a) (1 / (k + 0) ^ 2) 0)) / x + KS * 0 ≤ η + (V (x ^ 2) + e / x ^ 2)
    have Q : 0≤∑ a∈range m, q a := sum_nonneg fun _ _ => hq _
    have : (∑ a∈range m, q a)/x≤e/x^2 := by grw [← h0,← l]; /-> ⊢ (∑ a ∈ range m, q a) / x ≤ (∑ a ∈ range m, q a) * x / x ^ 2 -/ exact le_of_eq (by field_simp)
    simp [EE,Numerics.erf]; /-> ⊢ (∑ x ∈ range m, q x) / x ≤ η + (V (x ^ 2) + e / x ^ 2) -/ linarith
  --> l : r 0 ≤ x
  obtain ⟨i,a,b,c⟩ := findi r x l n
  --> i : ℕ;  a : i < n + 1;  b : r i ≤ x;  c : i = n ∨ x ≤ r (i + 1)
  refine ⟨δ i,hd i,?_⟩; grw [A _ _ (hd i) b]; have := hd i
  --> this : 0 ≤ δ i
  --> ⊢ (∑ a ∈ range m, q a * (1 - EE (v a) (1 / (k + δ i) ^ 2) (r i))) / x + KS * δ i ≤ η + (V (x ^ 2) + e / x ^ 2)
  refine le_trans (add_le_add (div_le_div_of_nonneg_left (sum_nonneg fun a _ => mul_nonneg (hq a) (sub_nonneg.2 (EE1 ps (hv a).le (by positivity) _))) (hr i) b) le_rfl) ((h i a).trans (add_le_add le_rfl ?_))
  --> ⊢ (if i = n then 0 else V (r (i + 1) ^ 2) + e / r (i + 1) ^ 2) ≤ V (x ^ 2) + e / x ^ 2
  split_ifs with o; /-> o : i = n  ⊢ 0 ≤ V (x ^ 2) + e / x ^ 2 -/ positivity
  --> o : ¬i = n  ⊢ V (r (i + 1) ^ 2) + e / r (i + 1) ^ 2 ≤ V (x ^ 2) + e / x ^ 2
  have := c.resolve_left o
  --> this : x ≤ r (i + 1)
  exact add_le_add (Va (by gcongr)) (by gcongr)
abbrev Cf (n : ℕ) := Fin n → Space
section
variable {n : ℕ}
def ins (i : Fin (n+1)) (x : Space) (y : Cf n) : Cf (n+1) := i.insertNth x y
lemma insP (i : Fin (n+1)) : MeasurePreserving fun p : Space×Cf n => ins i p.1 p.2 := (volume_preserving_piFinSuccAbove (fun _ => Space) i).symm
lemma outP (i : Fin (n+1)) : MeasurePreserving fun X : Cf (n+1) => ((X i,fun j => X (i.succAbove j)) : Space×Cf n) := volume_preserving_piFinSuccAbove (fun _ => Space) i
@[simp] lemma insi (i : Fin (n+1)) (x y) : ins i x y i=x := by simp [ins]
@[simp] lemma insu (i : Fin (n+1)) (x y z) : Function.update (ins i x y) i z=ins i z y := by simp [ins]
lemma HI.sl {f : Cf (n+1) → ℝ} {a} (h : HI f a) (i) : HI (fun y => ∫ x, f (ins i x y)) a :=
  have k := h.mp (insP i); ⟨k.1.integral_prod_right,(integral_prod_symm _ k.1).symm.trans k.2⟩
def kin {N} (ψ : Cf N → ℂ) (i : Fin N) (X : Cf N) := ∑ k, ‖fderiv ℝ ψ X (Pi.single i (ee k))+Complex.I*co k (AA (X i))*ψ X‖^2/2
variable {ψ : Cf (n+1) → ℂ} (c : ContDiff ℝ (⊤:ℕ∞) ψ) (s : HasCompactSupport ψ)
include c s
lemma wI {V : Cf (n+1) → ℝ} (v : Continuous V) : Integrable fun X => V X*‖ψ X‖^2 :=
  (v.mul (c.continuous.norm.pow 2)).integrable_of_hasCompactSupport (s.mono fun x => by simp)
lemma kI (i) : Integrable (kin ψ i) := by
  refine integrable_finset_sum _ fun k _ => Continuous.integrable_of_hasCompactSupport ?_ ?_
  --> k : Fin 3;  x✝ : k ∈ univ
  --> ⊢ Continuous fun a => ‖(fderiv ℝ ψ a) (Pi.single i (ee k)) + Complex.I * ↑(co k (AA (a i))) * ψ a‖ ^ 2 / 2
  · have := c.continuous_fderiv (by simp); have := c.continuous; have a : Continuous fun X : Cf (n+1) => co k (AA (X i)) := (AAT k).1.comp (continuous_apply i)
    --> this✝ : Continuous (fderiv ℝ ψ);  this : Continuous ψ
    exact ((Continuous.add (by fun_prop) ((continuous_const.mul (Complex.continuous_ofReal.comp a)).mul this)).norm.pow 2).div_const 2
  --> k : Fin 3;  x✝ : k ∈ univ
  --> ⊢ HasCompactSupport fun a => ‖(fderiv ℝ ψ a) (Pi.single i (ee k)) + Complex.I * ↑(co k (AA (a i))) * ψ a‖ ^ 2 / 2
  · exact .intro s fun x h => by simp [fderiv_of_notMem_tsupport ℝ h,image_eq_zero_of_notMem_tsupport h]
lemma slice (i y) : ∃ F G, Lan F G ∧ (∀ x, ψ (ins i x y)=F.v x) ∧ ∫ x, kin ψ i (ins i x y)=TT G := by
  obtain ⟨F,G,L,a,b⟩ := lanC (f:=ψ∘Function.update (ins i 0 y) i) (c.comp (contDiff_update _ _ _)) (s.comp_isClosedEmbedding (isClosedEmbedding_update _ _))
  --> F : DS;  G : Fin 3 → DS;  L : Lan F G;  a : F.v = ψ ∘ Function.update (ins i 0 y) i
  --> b : ∀ (k : Fin 3) (x : Space), (G k).v x = (fderiv ℝ (ψ ∘ Function.update (ins i 0 y) i) x) (ee k) + Complex.I * ↑(co k (AA x)) * (ψ ∘ Function.update (ins i 0 y) i) x
  refine ⟨F,G,L,by simp [a],?_⟩
  --> ⊢ ∫ (x : Space), kin ψ i (ins i x y) = TT G
  simp only [TT,nd,kin,← sum_div,integral_div]; rw [← integral_finset_sum _ fun k _ => (G k).s.int]
  --> ⊢ (∫ (a : Space), ∑ i_1, ‖(fderiv ℝ ψ (ins i a y)) (Pi.single i (ee i_1)) + Complex.I * ↑(co i_1 (AA (ins i a y i))) * ψ (ins i a y)‖ ^ 2) / 2 = (∫ (a : Space), ∑ i, ‖(G i).v a‖ ^ 2) / 2
  congr 2; ext x; congr 1; ext k
  --> x : Space;  k : Fin 3
  --> ⊢ ‖(fderiv ℝ ψ (ins i x y)) (Pi.single i (ee k)) + Complex.I * ↑(co k (AA (ins i x y i))) * ψ (ins i x y)‖ ^ 2 = ‖(G k).v x‖ ^ 2
  rw [b,((c.differentiable (by simp) _).hasFDerivAt.comp x (hasFDerivAt_update (𝕜:=ℝ) (i:=i) (ins i 0 y) x)).fderiv]
  --> ⊢ … = ‖(fderiv ℝ ψ (Function.update (ins i 0 y) i x) ∘SL ContinuousLinearMap.pi (Pi.single i (ContinuousLinearMap.id ℝ Space))) (ee k) + Complex.I * ↑(co k (AA x)) * (ψ ∘ Function.update (ins i 0 y) i) x‖ ^ 2
  simp only [Function.comp,insu,insi,ContinuousLinearMap.comp_apply]; congr 4
  --> ⊢ Pi.single i (ee k) = (ContinuousLinearMap.pi (Pi.single i (ContinuousLinearMap.id ℝ Space))) (ee k)
  ext1 j; /-> j : Fin (n + 1)  ⊢ Pi.single i (ee k) j = (ContinuousLinearMap.pi (Pi.single i (ContinuousLinearMap.id ℝ Space))) (ee k) j -/ by_cases h : j=i <;> simp [h]
lemma hardyN (i R) : ∃ a, HI (fun X => (d2 (X i) R)⁻¹*‖ψ X‖^2) a ∧ a≤8*∫ X, kin ψ i X := by
  have I {e : ℝ} (h : 0<e) := wI c s ((hT h R).1.comp' (continuous_apply i))
  --> I : ∀ {e : ℝ}, 0 < e → Integrable (fun X => (d2 (X i) R + e)⁻¹ * ‖ψ X‖ ^ 2) volume
  have b {e : ℝ} (h : 0<e) : ∫ X, (d2 (X i) R+e)⁻¹*‖ψ X‖^2≤8*∫ X, kin ψ i X :=
    ((HI.of (I h)).sl i).le (((HI.of (kI c s i)).sl i).cm 8) (.of_forall fun y => by
      --> e : ℝ;  h : 0 < e;  y : Cf n
      --> ⊢ ∫ (x : Space), (d2 (ins i x y i) R + e)⁻¹ * ‖ψ (ins i x y)‖ ^ 2 ≤ 8 * ∫ (x : Space), kin ψ i (ins i x y)
      obtain ⟨F,G,L,a,b⟩ := slice c s i y; simp only [a,b,insi]; /-> F : DS;  G : Fin 3 → DS;  L : Lan F G;  a : ∀ (x : Space), ψ (ins i x y) = F.v x;  b : ∫ (x : Space), kin ψ i (ins i x y) = TT G  ⊢ ∫ (x : Space), (d2 x R + e)⁻¹ * ‖F.v x‖ ^ 2 ≤ 8 * TT G -/ exact hardy L.1 h R)
  have p (m : ℕ) : (0:ℝ)<1/(m+1) := by positivity
  have l : ∀ᵐ X : Cf (n+1), Filter.Tendsto (fun m : ℕ => (d2 (X i) R+1/(m+1))⁻¹*‖ψ X‖^2) Filter.atTop (nhds ((d2 (X i) R)⁻¹*‖ψ X‖^2)) :=
    (Measure.ae_eval_ne (fun _ => volume) i R).mono fun X h => (Filter.Tendsto.inv₀ (by simpa using (tendsto_one_div_add_atTop_nhds_zero_nat (𝕜:=ℝ)).const_add (d2 (X i) R)) (by simpa [d2n,sub_eq_zero] using h)).mul_const _
  have m := aestronglyMeasurable_of_tendsto_ae _ (fun m => (I (p m)).1) l
  --> m : AEStronglyMeasurable (fun x => (d2 (x i) R)⁻¹ * ‖ψ x‖ ^ 2) volume
  have t := le_of_tendsto' (lintegral_tendsto_of_tendsto_of_monotone (fun m => (I (p m)).aemeasurable.ennreal_ofReal) (.of_forall fun X a b h => by have := d2p (X i) R; dsimp only; gcongr) (l.mono fun X h => ENNReal.tendsto_ofReal h)) fun m =>
    (ofReal_integral_eq_lintegral_ofReal (I (p m)) (.of_forall fun X => by have := d2p (X i) R; positivity)).ge.trans (ENNReal.ofReal_le_ofReal (b (p m)))
  --> t : ∫⁻ (x : Cf (n + 1)), ENNReal.ofReal ((d2 (x i) R)⁻¹ * ‖ψ x‖ ^ 2) ≤ ENNReal.ofReal (8 * ∫ (X : Cf (n + 1)), kin ψ i X)
  have z : 0≤ᵐ[volume] fun X => (d2 (X i) R)⁻¹*‖ψ X‖^2 := .of_forall fun X => by have := d2p (X i) R; /-> X : Cf (n + 1);  this : 0 ≤ d2 (X i) R  ⊢ 0 X ≤ (fun X => (d2 (X i) R)⁻¹ * ‖ψ X‖ ^ 2) X -/ positivity
  refine ⟨_,.of ⟨m,(hasFiniteIntegral_iff_ofReal z).2 (t.trans_lt ENNReal.ofReal_lt_top)⟩,?_⟩
  --> ⊢ ∫ (x : Cf (n + 1)), (d2 (x i) R)⁻¹ * ‖ψ x‖ ^ 2 ≤ 8 * ∫ (X : Cf (n + 1)), kin ψ i X
  rw [integral_eq_lintegral_of_nonneg_ae z m]; /-> ⊢ (∫⁻ (a : Cf (n + 1)), ENNReal.ofReal ((d2 (a i) R)⁻¹ * ‖ψ a‖ ^ 2)).toReal ≤ 8 * ∫ (X : Cf (n + 1)), kin ψ i X -/ exact ENNReal.toReal_le_of_le_ofReal (by unfold kin; positivity) t
def sw (i : Fin (n+1)) (p : Space×Cf (n+1)) : Space×Cf (n+1) := (p.2 i,Function.update p.2 i p.1)
omit c s in
lemma swP (i : Fin (n+1)) : MeasurePreserving (sw i) := by
  have a := measurePreserving_prodAssoc (volume : Measure Space) (volume : Measure Space) (volume : Measure (Cf n))
  --> a : MeasurePreserving (⇑MeasurableEquiv.prodAssoc) ((volume.prod volume).prod volume) (volume.prod (volume.prod volume))
  have o := MeasurePreserving.id (volume : Measure Space)
  --> o : MeasurePreserving id volume volume
  have := (o.prod (insP i)).comp (a.comp ((Measure.measurePreserving_swap.prod (.id _)).comp (a.symm.comp (o.prod (outP i)))))
  --> this : MeasurePreserving ((Prod.map id fun p => ins i p.1 p.2) ∘ ⇑MeasurableEquiv.prodAssoc ∘ Prod.map Prod.swap id ∘ ⇑MeasurableEquiv.prodAssoc.symm ∘ Prod.map id fun X => (X i, fun j => X (i.succAbove j))) (volume.prod volume) (volume.prod volume)
  rw [show sw i=fun p => (p.2 i,ins i p.1 (i.removeNth p.2)) from funext fun p => by simp [sw,ins]]; /-> ⊢ MeasurePreserving (fun p => (p.2 i, ins i p.1 (i.removeNth p.2))) volume volume -/ exact this
lemma pauli (o : HI (fun X => ‖ψ X‖^2) 1) (ξ : DS) : ∃ b : Fin (n+1) → ℝ, (∀ i, HI (fun y => ‖∫ x, (starRingEnd ℂ) (ξ.v x)*ψ (ins i x y)‖^2) (b i)) ∧
    ∀ S : Finset (Fin (n+1)), (∀ i∈S, ∀ j∈S, i≠j → ∀ X, ψ (X∘Equiv.swap i j)= -ψ X) → ∑ i∈S, b i≤‖ξ‖^2 := by
  let F (p : Space×Cf (n+1)) := ξ.v p.1*ψ p.2
  have N : HI (fun p => ‖F p‖^2) (‖ξ‖^2) := HI.cg (f:=fun p : Space×Cf (n+1) => ‖ξ.v p.1‖^2*‖ψ p.2‖^2) ⟨ξ.s.int.mul_prod o.1,integral_prod_mul (‖ξ.v ·‖^2) (‖ψ ·‖^2)⟩ (by simp [F,mul_pow]) (by rw [o.2,nd,mul_one])
  have L : MemLp F 2 := (memLp_two_iff_integrable_sq_norm (by have := c.continuous; exact Continuous.aestronglyMeasurable (by fun_prop))).2 N.1
  have B (i) : Integrable fun p => ⟪F p,F (sw i p)⟫ := (L.norm.integrable_mul (L.comp_measurePreserving (swP i)).norm).mono' (L.1.inner (L.comp_measurePreserving (swP i)).1) (.of_forall fun _ => norm_inner_le_norm _ _)
  refine ⟨fun i => ∫ p, ⟪F p,F (sw i p)⟫,fun i => ?_,fun S A => ?_⟩
  --> i : Fin (n + 1)  ⊢ HI … ((fun i => ∫ (p : Space × Cf (n + 1)), ⟪F p, F (sw i p)⟫) i)
  · have m : MeasurePreserving fun p : (Space×Space)×Cf n => (p.1.1,ins i p.1.2 p.2) := ((MeasurePreserving.id _).prod (insP i)).comp (measurePreserving_prodAssoc _ _ _)
    have k := (HI.of (B i)).mp m
    --> k : HI (fun y => ⟪F (y.1.1, ins i y.1.2 y.2), F (sw i (y.1.1, ins i y.1.2 y.2))⟫) (∫ (x : Space × Cf (n + 1)), ⟪F x, F (sw i x)⟫)
    refine HI.cg ⟨k.1.integral_prod_right,(integral_prod_symm _ k.1).symm.trans k.2⟩ (fun y => ?_) rfl
    --> y : Cf n
    --> ⊢ ∫ (x : Space × Space), ⟪F ((x, y).1.1, ins i (x, y).1.2 (x, y).2), F (sw i ((x, y).1.1, ins i (x, y).1.2 (x, y).2))⟫ = …
    obtain ⟨f,_,_,a,_⟩ := slice c s i y
    --> f : DS;  w✝ : Fin 3 → DS;  left✝ : Lan f w✝;  a : ∀ (x : Space), ψ (ins i x y) = f.v x
    --> right✝ : ∫ (x : Space), kin ψ i (ins i x y) = TT w✝
    simp only [F,sw,insi,insu,a]
    --> ⊢ ∫ (x : Space × Space), ⟪ξ.v x.1 * f.v x.2, ξ.v x.2 * f.v x.1⟫ = ‖∫ (x : Space), (starRingEnd ℂ) (ξ.v x) * f.v x‖ ^ 2
    have := integral_re ((cipI ξ f).mul_prod (cipI f ξ))
    --> this : ∫ (x : Space × Space), RCLike.re ((starRingEnd ℂ) (ξ.v x.1) * f.v x.1 * ((starRingEnd ℂ) (f.v x.2) * ξ.v x.2)) ∂volume.prod volume = RCLike.re (∫ (x : Space × Space), (starRingEnd ℂ) (ξ.v x.1) * f.v x.1 * ((starRingEnd ℂ) (f.v x.2) * ξ.v x.2) ∂volume.prod volume)
    rw [integral_prod_mul (fun x => (starRingEnd ℂ) (ξ.v x)*f.v x) (fun x => (starRingEnd ℂ) (f.v x)*ξ.v x)] at this
    --> this : … = RCLike.re ((∫ (x : Space), (starRingEnd ℂ) (ξ.v x) * f.v x ∂volume) * ∫ (y : Space), (starRingEnd ℂ) (f.v y) * ξ.v y ∂volume)
    refine Eq.trans (integral_congr_ae (.of_forall fun p => by simp only [cin]; simp; ring)) (this.trans ?_)
    --> ⊢ RCLike.re ((∫ (x : Space), (starRingEnd ℂ) (ξ.v x) * f.v x ∂volume) * ∫ (y : Space), (starRingEnd ℂ) (f.v y) * ξ.v y ∂volume) = …
    rw [show ∫ x, (starRingEnd ℂ) (f.v x)*ξ.v x=(starRingEnd ℂ) (∫ x, (starRingEnd ℂ) (ξ.v x)*f.v x) by simp [← integral_conj,mul_comm],csq]; /-> ⊢ RCLike.re (… * (starRingEnd ℂ) (∫ (x : Space), (starRingEnd ℂ) (ξ.v x) * f.v x)) = (∫ (x : Space), (starRingEnd ℂ) (ξ.v x) * f.v x).re ^ 2 + (∫ (x : Space), (starRingEnd ℂ) (ξ.v x) * f.v x).im ^ 2 -/ simp [sq]
  --> S : Finset (Fin (n + 1))
  --> A : ∀ i ∈ S, ∀ j ∈ S, i ≠ j → ∀ (X : Fin (n + 1) → Space), ψ (X ∘ ⇑(Equiv.swap i j)) = -ψ X
  --> ⊢ ∑ i ∈ S, (fun i => ∫ (p : Space × Cf (n + 1)), ⟪F p, F (sw i p)⟫) i ≤ ‖ξ‖ ^ 2
  have C (i) (hi : i∈S) (j) (hj : j∈S) : HI (fun p => ⟪F (sw j p),F (sw i p)⟫) ((if i=j then ‖ξ‖^2+∫ p, ⟪F p,F (sw i p)⟫ else 0)-∫ p, ⟪F p,F (sw i p)⟫) := by
    split_ifs with e
    --> e : i = j  ⊢ HI (fun p => ⟪F (sw j p), F (sw i p)⟫) ((‖ξ‖ ^ 2 + …) - …)
    · subst e; /-> hj : i ∈ S  ⊢ HI (fun p => ⟪F (sw i p), F (sw i p)⟫) … -/ exact (N.mp (swP i)).cg (fun _ => (real_inner_self_eq_norm_sq _).symm) (by ring)
    --> e : ¬i = j
    --> ⊢ HI (fun p => ⟪F (sw j p), F (sw i p)⟫) (0 - ∫ (p : Space × Cf (n + 1)), ⟪F p, F (sw i p)⟫)
    refine (((HI.of (B i)).mp (swP j)).cm (-1)).cg (fun p => ?_) (by ring)
    --> p : Space × Cf (n + 1)  ⊢ -1 * ⟪F (sw j p), F (sw i (sw j p))⟫ = ⟪F (sw j p), F (sw i p)⟫
    have : (sw i (sw j p)).2=(sw i p).2∘Equiv.swap i j := by
      ext1 l; simp only [sw,Function.comp,Function.update_apply,Equiv.swap_apply_def]; /-> l : Fin (n + 1)  ⊢ (if l = i then p.2 j else if l = j then p.1 else p.2 l) = if (if l = i then j else if l = j then i else l) = i then p.1 else p.2 (if l = i then j else if l = j then i else l) -/ grind
    have : F (sw i (sw j p))= -F (sw i p) := by simp only [F,this,A i hi j hj e]; /-> ⊢ ξ.v (sw i (sw j p)).1 * -ψ (sw i p).2 = -(ξ.v (sw i p).1 * ψ (sw i p).2) -/ simp [sw,e]
    rw [this,inner_neg_right]; /-> ⊢ -1 * -⟪F (sw j p), F (sw i p)⟫ = ⟪F (sw j p), F (sw i p)⟫ -/ ring
  have := ((N.sub ((HI.sum S fun i _ => .of (B i)).cm 2)).add (HI.sum S fun i a => HI.sum S (C i a))).pos fun p => by
    --> p : Space × Cf (n + 1)
    --> ⊢ 0 ≤ ‖F p‖ ^ 2 - 2 * ∑ i ∈ S, ⟪F p, F (sw i p)⟫ + ∑ i ∈ S, ∑ i_1 ∈ S, ⟪F (sw i_1 p), F (sw i p)⟫
    simp only [← sum_inner,← inner_sum,real_inner_self_eq_norm_sq,← norm_sub_sq_real]; /-> ⊢ 0 ≤ ‖F p - ∑ i ∈ S, F (sw i p)‖ ^ 2 -/ positivity
  --> this : 0 ≤ (‖ξ‖ ^ 2 - 2 * ∑ i ∈ S, ∫ (x : Space × Cf (n + 1)), ⟪F x, F (sw i x)⟫) + ∑ i ∈ S, ∑ i_1 ∈ S, ((if i = i_1 then ‖ξ‖ ^ 2 + ∫ (p : Space × Cf (n + 1)), ⟪F p, F (sw i p)⟫ else 0) - ∫ (p : Space × Cf (n + 1)), ⟪F p, F (sw i p)⟫)
  simp only [sum_sub_distrib,sum_ite_eq,sum_ite_mem,inter_self,sum_add_distrib,sum_const,nsmul_eq_mul,← mul_sum] at this
  --> this : 0 ≤ … + ((↑(#S) * ‖ξ‖ ^ 2 + ∑ i ∈ S, ∫ (x : Space × Cf (n + 1)), ⟪F x, F (sw i x)⟫) - ↑(#S) * ∑ i ∈ S, ∫ (x : Space × Cf (n + 1)), ⟪F x, F (sw i x)⟫)
  refine le_of_mul_le_mul_left ?_ (by positivity : (0:ℝ)<S.card+1); /-> ⊢ (↑(#S) + 1) * ∑ i ∈ S, (fun i => ∫ (p : Space × Cf (n + 1)), ⟪F p, F (sw i p)⟫) i ≤ (↑(#S) + 1) * ‖ξ‖ ^ 2 -/ linarith
omit c s in
def OB (τ : ℝ) (V : Space → ℝ) (μ C : ℝ) := ∃ (m : ℕ) (ξ : ℕ → DS), ∑ k∈range m, ‖ξ k‖^2≤2*C ∧ ∀ f g, Lan f g → μ*‖f‖^2-ss m ξ f≤τ*TT g-QQ V f
lemma spinb (o : HI (fun X => ‖ψ X‖^2) 1) {τ V μ C} (v : Tame V) (h : OB τ V μ C) (S : Finset (Fin (n+1))) (A : ∀ i∈S, ∀ j∈S, i≠j → ∀ X, ψ (X∘Equiv.swap i j)= -ψ X) :
    S.card*μ-C≤∑ i∈S, (τ*(∫ X, kin ψ i X)-∫ X, V (X i)*‖ψ X‖^2) := by
  obtain ⟨m,ξ,a,h⟩ := h
  --> m : ℕ;  ξ : ℕ → DS;  a : ∑ k ∈ range m, ‖ξ k‖ ^ 2 ≤ 2 * C
  --> h : ∀ (f : DS) (g : Fin 3 → DS), Lan f g → μ * ‖f‖ ^ 2 - ss m ξ f ≤ τ * TT g - QQ V f
  choose b B P using fun k => pauli c s o (ξ k)
  --> b : ℕ → Fin (n + 1) → ℝ
  --> B : ∀ (k : ℕ) (i : Fin (n + 1)), HI (fun y => ‖∫ (x : Space), (starRingEnd ℂ) ((ξ k).v x) * ψ (ins i x y)‖ ^ 2) (b k i)
  --> P : ∀ (k : ℕ) (S : Finset (Fin (n + 1))), (∀ i ∈ S, ∀ j ∈ S, i ≠ j → ∀ (X : Fin (n + 1) → Space), ψ (X ∘ ⇑(Equiv.swap i j)) = -ψ X) → ∑ i ∈ S, b k i ≤ ‖ξ k‖ ^ 2
  have k (i) := (((o.sl i).cm μ).sub ((HI.sum (range m) fun k _ => B k i).cm (1/2))).le ((((HI.of (kI c s i)).sl i).cm τ).sub ((HI.of (wI c s (v.1.comp' (continuous_apply i)))).sl i)) (.of_forall fun y => by
    --> i : Fin (n + 1);  y : Cf n
    --> ⊢ (μ * ∫ (x : Space), ‖ψ (ins i x y)‖ ^ 2) - 1 / 2 * ∑ i_1 ∈ range m, ‖∫ (x : Space), (starRingEnd ℂ) ((ξ i_1).v x) * ψ (ins i x y)‖ ^ 2 ≤ (τ * ∫ (x : Space), kin ψ i (ins i x y)) - ∫ (x : Space), V (ins i x y i) * ‖ψ (ins i x y)‖ ^ 2
    obtain ⟨F,G,L,a,b⟩ := slice c s i y
    --> B : ∀ (k : ℕ) (i : Fin (n + 1)), HI … (b✝ k i)
    --> P : ∀ (k : ℕ) (S : Finset (Fin (n + 1))), … → ∑ i ∈ S, b✝ k i ≤ ‖ξ k‖ ^ 2;  F : DS;  G : Fin 3 → DS
    --> L : Lan F G;  a : ∀ (x : Space), ψ (ins i x y) = F.v x;  b : ∫ (x : Space), kin ψ i (ins i x y) = TT G
    have x := h _ _ L; have y := h _ _ L.J
    --> a : ∀ (x : Space), ψ (ins i x y✝) = F.v x;  b : ∫ (x : Space), kin ψ i (ins i x y✝) = TT G
    --> x : μ * ‖F‖ ^ 2 - ss m ξ F ≤ τ * TT G - QQ V F
    --> y : μ * ‖JJ F‖ ^ 2 - ss m ξ (JJ F) ≤ (τ * TT fun k => JJ (G k)) - QQ V (JJ F)
    --> ⊢ (μ * ∫ (x : Space), ‖ψ (ins i x y✝)‖ ^ 2) - 1 / 2 * ∑ i_1 ∈ range m, ‖∫ (x : Space), (starRingEnd ℂ) ((ξ i_1).v x) * ψ (ins i x y✝)‖ ^ 2 ≤ (τ * ∫ (x : Space), kin ψ i (ins i x y✝)) - ∫ (x : Space), V (ins i x y✝ i) * ‖ψ (ins i x y✝)‖ ^ 2
    simp only [a,b,insi,← nd,← cip.eq_1,cipn,sum_add_distrib]
    --> ⊢ μ * ‖F‖ ^ 2 - 1 / 2 * (∑ x ∈ range m, ⟪ξ x, F⟫ ^ 2 + ∑ x ∈ range m, ⟪ξ x, JJ F⟫ ^ 2) ≤ τ * TT G - ∫ (x : Space), V x * ‖F.v x‖ ^ 2
    simp only [ss,TT,Jn,QQ,vJ,norm_mul,Complex.norm_I,one_mul] at x y ⊢; /-> x : μ * ‖F‖ ^ 2 - ∑ i ∈ range m, ⟪ξ i, F⟫ ^ 2 ≤ τ * ((∑ k, ‖G k‖ ^ 2) / 2) - ∫ (x : Space), V x * ‖F.v x‖ ^ 2;  y : μ * ‖F‖ ^ 2 - ∑ i ∈ range m, ⟪ξ i, JJ F⟫ ^ 2 ≤ τ * ((∑ x, ‖G x‖ ^ 2) / 2) - ∫ (x : Space), V x * ‖F.v x‖ ^ 2  ⊢ … ≤ τ * ((∑ k, ‖G k‖ ^ 2) / 2) - ∫ (x : Space), V x * ‖F.v x‖ ^ 2 -/ linarith)
  --> k : ∀ (i : Fin (n + 1)), μ * 1 - 1 / 2 * ∑ i_1 ∈ range m, b i_1 i ≤ (τ * ∫ (x : Cf (n + 1)), kin ψ i x) - ∫ (x : Cf (n + 1)), V (x i) * ‖ψ x‖ ^ 2
  refine le_trans ?_ (sum_le_sum fun i _ => k i)
  --> ⊢ ↑(#S) * μ - C ≤ ∑ i ∈ S, (μ * 1 - 1 / 2 * ∑ i_1 ∈ range m, b i_1 i)
  rw [sum_sub_distrib,sum_const,nsmul_eq_mul,← mul_sum,sum_comm]
  --> ⊢ ↑(#S) * μ - C ≤ ↑(#S) * (μ * 1) - 1 / 2 * ∑ y ∈ range m, ∑ x ∈ S, b y x
  linarith [sum_le_sum (s:=range m) fun k _ => P k S A]
end
lemma aeinj {n} : ∀ᵐ X : Cf (n+1), ∀ i j, i≠j → X i≠X j := by
  simp only [ae_all_iff]; intro i j h
  --> i j : Fin (n + 1);  h : i ≠ j  ⊢ ∀ᵐ (a : Cf (n + 1)), a i ≠ a j
  obtain ⟨j,rfl⟩ := Fin.exists_succAbove_eq h.symm
  --> j : Fin n;  h : i ≠ i.succAbove j  ⊢ ∀ᵐ (a : Cf (n + 1)), a i ≠ a (i.succAbove j)
  refine (outP i).quasiMeasurePreserving.ae (p:=fun p => p.1≠p.2 j) ((Measure.ae_prod_iff_ae_ae ?_).2 (.of_forall fun x => (Measure.ae_eval_ne (fun _ => volume) j x).mono fun _ h => h.symm))
  --> ⊢ MeasurableSet {x | x.1 ≠ x.2 j}
  exact (measurableSet_eq_fun (by fun_prop) (by fun_prop)).compl
def ES (N up : ℕ) (U : Cf N → ℝ) : Set ℝ := {E | ∃ ψ : Cf N → ℂ, ContDiff ℝ (⊤:ℕ∞) ψ ∧ HasCompactSupport ψ ∧ Pauli up (fun x => (ψ x).re) ∧ Pauli up (fun x => (ψ x).im) ∧ (∫ x, ‖ψ x‖^2)=1 ∧ E=∫ x, (∑ i, kin ψ i x)+U x*‖ψ x‖^2}
lemma eif (N up L) : energyInField 0.21 N up L=sInf (ES N up fun X => coulomb L X+nuclearRepulsion L)+0.21*(up-N/2) := by
  have : (fun r : Space => !₂[-0.21*r 1/2,0.21*r 0/2,0])=AA := by ext r i; /-> r : Space;  i : Fin 3  ⊢ !₂[-0.21 * r.ofLp 1 / 2, 0.21 * r.ofLp 0 / 2, 0].ofLp i = (AA r).ofLp i -/ fin_cases i <;> simp [AA,V3,co] <;> ring
  rw [energyInField,this]; simp only [Particles.magneticEnergy,molecule,mul_one]; /-> ⊢ sInf {E | ∃ ψ, ContDiff ℝ (↑⊤) ψ ∧ HasCompactSupport ψ ∧ (Pauli up fun x => (ψ x).re) ∧ (Pauli up fun x => (ψ x).im) ∧ ∫ (x : Fin N → Space), ‖ψ x‖ ^ 2 = 1 ∧ E = ∫ (x : Fin N → Space), ∑ x_1, ∑ x_2, ‖(fderiv ℝ ψ x) (Pi.single x_1 (EuclideanSpace.single x_2 1)) + Complex.I * ↑((AA (x x_1)).ofLp x_2) * ψ x‖ ^ 2 / 2 + (coulomb L x + nuclearRepulsion L) * ‖ψ x‖ ^ 2} + 0.21 * (↑up - ↑N / 2) = … -/ rfl
lemma lower {V ρ C D E0 e τ} {U : Cf 58 → ℝ} (R : ℕ → Space) (v : Tame V) (he : 0≤e) (hτ : τ=1-136*e) (h1 : OB τ V (ρ-0.21) C) (h2 : OB τ V ρ D)
    (h : ∀ᵐ X, E0-∑ i, (V (X i)+e*∑ a∈range 17, (d2 (X i) (R a))⁻¹)≤U X) (up : Fin 59) (z : E0+58*ρ-C-D≤0) {E} (m : E∈ES 58 up U) : E0+58*ρ-C-D-0.21*up.1≤E := by
  obtain ⟨ψ,c,s,p,q,o,rfl⟩ := m
  --> ψ : Cf 58 → ℂ;  c : ContDiff ℝ (↑⊤) ψ;  s : HasCompactSupport ψ;  p : Pauli ↑up fun x => (ψ x).re
  --> q : Pauli ↑up fun x => (ψ x).im;  o : ∫ (x : Cf 58), ‖ψ x‖ ^ 2 = 1
  --> ⊢ E0 + 58 * ρ - C - D - 0.21 * ↑↑up ≤ ∫ (x : Cf 58), ∑ i, kin ψ i x + U x * ‖ψ x‖ ^ 2
  by_cases I : Integrable fun x => (∑ i, kin ψ i x)+U x*‖ψ x‖^2
  swap; rw [integral_undef I]; /-> I : ¬Integrable (fun x => ∑ i, kin ψ i x + U x * ‖ψ x‖ ^ 2) volume  ⊢ E0 + 58 * ρ - C - D - 0.21 * ↑↑up ≤ 0 -/ linarith [up.1.cast_nonneg (α:=ℝ)]
  --> I : Integrable (fun x => ∑ i, kin ψ i x + U x * ‖ψ x‖ ^ 2) volume
  have o : HI (fun X => ‖ψ X‖^2) 1 := ⟨integrable_of_integral_eq_one o,o⟩
  have A (i j a b X) : ψ (X∘Equiv.swap i j)= -ψ X := Complex.ext (p i j a b X) (q i j a b X)
  have a := spinb c s o v h1 {i | i.1<up.1} fun i a j b n => A i j n (iff_of_true (mem_filter.1 a).2 (mem_filter.1 b).2)
  --> a : ↑(#{i | ↑i < ↑up}) * (ρ - 0.21) - C ≤ ∑ i with ↑i < ↑up, ((τ * ∫ (X : Cf (57 + 1)), kin ψ i X) - ∫ (X : Cf (57 + 1)), V (X i) * ‖ψ X‖ ^ 2)
  have b := spinb c s o v h2 {i | ¬i.1<up.1} fun i a j b n => A i j n (iff_of_false (mem_filter.1 a).2 (mem_filter.1 b).2)
  --> b : ↑(#{i | ¬↑i < ↑up}) * ρ - D ≤ ∑ i with ¬↑i < ↑up, ((τ * ∫ (X : Cf (57 + 1)), kin ψ i X) - ∫ (X : Cf (57 + 1)), V (X i) * ‖ψ X‖ ^ 2)
  have k : ∀ up : Fin 59, #{i : Fin 58 | i.1<up.1}=up.1 ∧ #{i : Fin 58 | ¬i.1<up.1}=58-up.1 := by decide +kernel
  have ab := add_le_add a b
  --> ab : ↑(#{i | ↑i < ↑up}) * (ρ - 0.21) - C + (↑(#{i | ¬↑i < ↑up}) * ρ - D) ≤ ∑ i with ↑i < ↑up, ((τ * ∫ (X : Cf (57 + 1)), kin ψ i X) - ∫ (X : Cf (57 + 1)), V (X i) * ‖ψ X‖ ^ 2) + ∑ i with ¬↑i < ↑up, ((τ * ∫ (X : Cf (57 + 1)), kin ψ i X) - ∫ (X : Cf (57 + 1)), V (X i) * ‖ψ X‖ ^ 2)
  rw [sum_filter_add_sum_filter_not,(k up).1,(k up).2,Nat.cast_sub (by omega)] at ab
  --> ab : ↑↑up * (ρ - 0.21) - C + ((↑58 - ↑↑up) * ρ - D) ≤ ∑ x, ((τ * ∫ (X : Cf (57 + 1)), kin ψ x X) - ∫ (X : Cf (57 + 1)), V (X x) * ‖ψ X‖ ^ 2)
  choose H Hi Hb using hardyN c s
  --> H : Fin (57 + 1) → Space → ℝ
  --> Hi : ∀ (i : Fin (57 + 1)) (R : Space), HI (fun X => (d2 (X i) R)⁻¹ * ‖ψ X‖ ^ 2) (H i R)
  --> Hb : ∀ (i : Fin (57 + 1)) (R : Space), H i R ≤ 8 * ∫ (X : Cf (57 + 1)), kin ψ i X
  have := ((o.cm E0).add (HI.sum univ fun i _ => ((HI.of (kI c s i)).sub (.of (wI c s (v.1.comp' (continuous_apply i))))).sub ((HI.sum (range 17) fun a _ => Hi i (R a)).cm e))).le (.of I) (h.mono fun X h => by
    --> X : Cf 58;  h : E0 - ∑ i, (V (X i) + e * ∑ a ∈ range 17, (d2 (X i) (R a))⁻¹) ≤ U X
    --> ⊢ E0 * ‖ψ X‖ ^ 2 + ∑ i, (kin ψ i X - V (X i) * ‖ψ X‖ ^ 2 - e * ∑ i_1 ∈ range 17, (d2 (X i) (R i_1))⁻¹ * ‖ψ X‖ ^ 2) ≤ ∑ i, kin ψ i X + U X * ‖ψ X‖ ^ 2
    grw [← h]; simp only [sum_sub_distrib,sum_add_distrib,← sum_mul,← mul_sum]; /-> ⊢ E0 * ‖ψ X‖ ^ 2 + (∑ x, kin ψ x X - (∑ i, V (X i)) * ‖ψ X‖ ^ 2 - e * ((∑ i, ∑ i_1 ∈ range 17, (d2 (X i) (R i_1))⁻¹) * ‖ψ X‖ ^ 2)) ≤ ∑ i, kin ψ i X + (E0 - (∑ x, V (X x) + e * ∑ i, ∑ a ∈ range 17, (d2 (X i) (R a))⁻¹)) * ‖ψ X‖ ^ 2 -/ exact le_of_eq (by ring))
  --> this : E0 * 1 + ∑ i, (((∫ (x : Cf (57 + 1)), kin ψ i x) - ∫ (x : Cf (57 + 1)), V (x i) * ‖ψ x‖ ^ 2) - e * ∑ i_1 ∈ range 17, H i (R i_1)) ≤ ∫ (x : Cf 58), ∑ i, kin ψ i x + U x * ‖ψ x‖ ^ 2
  refine le_trans ?_ this
  --> ⊢ E0 + 58 * ρ - C - D - 0.21 * ↑↑up ≤ E0 * 1 + ∑ i, (((∫ (x : Cf (57 + 1)), kin ψ i x) - ∫ (x : Cf (57 + 1)), V (x i) * ‖ψ x‖ ^ 2) - e * ∑ i_1 ∈ range 17, H i (R i_1))
  refine le_trans (le_of_eq (by push_cast; ring)) (add_le_add le_rfl (ab.trans (sum_le_sum fun i _ => ?_)))
  --> i : Fin (57 + 1);  x✝ : i ∈ univ
  --> ⊢ (τ * ∫ (X : Cf (57 + 1)), kin ψ i X) - ∫ (X : Cf (57 + 1)), V (X i) * ‖ψ X‖ ^ 2 ≤ … - e * ∑ i_1 ∈ range 17, H i (R i_1)
  grw [sum_le_sum fun a _ => Hb i (R a)]; simp only [sum_const,card_range,nsmul_eq_mul,hτ]; push_cast; /-> ⊢ ((1 - 136 * e) * ∫ (X : Cf 58), kin ψ i X) - ∫ (X : Cf 58), V (X i) * ‖ψ X‖ ^ 2 ≤ ((∫ (X : Cf 58), kin ψ i X) - ∫ (X : Cf 58), V (X i) * ‖ψ X‖ ^ 2) - e * (17 * (8 * ∫ (X : Cf 58), kin ψ i X)) -/ exact le_of_eq (by ring)
lemma cutoff {N up} {U : Cf N → ℝ} {Ψ : Cf N → ℝ} {L : Space → ℝ} {L' : Fin 3 → Space → ℝ} (cL : ContDiff ℝ (⊤:ℕ∞) L) (dL : ∀ k, PD k L (L' k))
    (c : ContDiff ℝ (⊤:ℕ∞) Ψ) (p : Pauli up Ψ) {n w : ℝ} {t : Fin N → Fin 3 → ℝ} (hn : HI (fun X => Ψ X^2) n) (n0 : 0<n)
    (ht : ∀ i k, HI (fun X => fderiv ℝ Ψ X (Pi.single i (ee k))^2) (t i k))
    (hw : HI (fun X => (U X+∑ i, ∑ k, (co k (AA (X i))+L' k (X i))^2/2)*Ψ X^2) w) (B : BddBelow (ES N up U)) :
    sInf (ES N up U)≤n⁻¹*(∑ i, ∑ k, 1/2*t i k+w) := by
  let W := fun X => U X+∑ i, ∑ k, (co k (AA (X i))+L' k (X i))^2/2
  have one {f : Cf N → ℝ} (c : ContDiff ℝ (⊤:ℕ∞) f) (s : HasCompactSupport f) (p : Pauli up f) {n e : ℝ} (hn : HI (fun X => f X^2) n) (n0 : 0<n)
      (he : HI (fun X => ∑ i, ∑ k, 1/2*fderiv ℝ f X (Pi.single i (ee k))^2+W X*f X^2) e) : sInf (ES N up U)≤n⁻¹*e := by
    obtain ⟨r,hr⟩ : ∃ r : ℝ, r^2=n⁻¹ := ⟨√n⁻¹,Real.sq_sqrt (by positivity)⟩
    let ψ := fun X : Cf N => cis (∑ i, L (X i))*(r*f X:ℝ)
    have C : ContDiff ℝ (⊤:ℕ∞) ψ := ((Complex.ofRealCLM.contDiff.comp (by fun_prop : ContDiff ℝ (⊤:ℕ∞) fun X : Cf N => ∑ i, L (X i))).mul contDiff_const).cexp.mul (Complex.ofRealCLM.contDiff.comp (contDiff_const.mul c))
    have A (i j : Fin N) (a : i≠j) (b : i.1<up ↔ j.1<up) (X) : ψ (X∘Equiv.swap i j)= -ψ X := by simp [ψ,p i j a b X,Equiv.sum_comp (Equiv.swap i j) fun l => L (X l)]
    have Q (X) : ‖ψ X‖^2=n⁻¹*f X^2 := by simp [ψ,mul_pow,hr]
    refine csInf_le B ⟨ψ,C,s.mono fun X => by simp +contextual [ψ],fun i j a b X => by simp [A i j a b],fun i j a b X => by simp [A i j a b],by simp [Q,(hn.cm _).2,n0.ne'],(he.cm n⁻¹).2.symm.trans ?_⟩
    --> ⊢ ∫ (x : Cf N), (fun x => n⁻¹ * (∑ i, ∑ k, 1 / 2 * (fderiv ℝ f x) (Pi.single i (ee k)) ^ 2 + W x * f x ^ 2)) x = ∫ (x : Cf N), ∑ i, kin ψ i x + U x * ‖ψ x‖ ^ 2
    congr 1; ext X
    --> X : Cf N  ⊢ … X = ∑ i, kin ψ i X + U X * ‖ψ X‖ ^ 2
    have K (i k) : ‖fderiv ℝ ψ X (Pi.single i (ee k))+Complex.I*co k (AA (X i))*ψ X‖^2=n⁻¹*(fderiv ℝ f X (Pi.single i (ee k))^2+(co k (AA (X i))+L' k (X i))^2*f X^2) := by
      have a : HasDerivAt (fun t : ℝ => ∑ l, L ((X+t•(Pi.single i (ee k):Cf N)) l)) (∑ l, if l=i then L' k (X i) else 0) 0 := HasDerivAt.fun_sum fun l _ => by
        --> l : Fin N;  x✝ : l ∈ univ
        --> ⊢ HasDerivAt (fun t => L ((X + t • Pi.single i (ee k)) l)) (if l = i then L' k (X i) else 0) 0
        by_cases h : l=i; simpa [h] using dL k (X i); /-> h : ¬l = i -/ simp [h,hasDerivAt_const]
      have := HasDerivAt.unique ((C.differentiable (by simp) X).hasFDerivAt.hasLineDerivAt (Pi.single i (ee k))) ((a.ofReal_comp.mul_const Complex.I).cexp.fun_mul (HasDerivAt.const_mul r ((c.differentiable (by simp) X).hasFDerivAt.hasLineDerivAt (Pi.single i (ee k)))).ofReal_comp)
      --> this : (fderiv ℝ ψ X) (Pi.single i (ee k)) = Complex.exp (↑(∑ l, L ((X + 0 • Pi.single i (ee k)) l)) * Complex.I) * (↑(∑ l, if l = i then L' k (X i) else 0) * Complex.I) * ↑(r * f (X + 0 • Pi.single i (ee k))) + Complex.exp (↑(∑ l, L ((X + 0 • Pi.single i (ee k)) l)) * Complex.I) * ↑(r * (fderiv ℝ f X) (Pi.single i (ee k)))
      rw [this]; simp only [zero_smul,add_zero,sum_ite_eq',mem_univ,if_true,← cis.eq_1,ψ]
      --> ⊢ ‖cis (∑ x, L (X x)) * (↑(L' k (X i)) * Complex.I) * ↑(r * f X) + cis (∑ x, L (X x)) * ↑(r * (fderiv ℝ f X) (Pi.single i (ee k))) + Complex.I * ↑(co k (AA (X i))) * (cis (∑ x, L (X x)) * ↑(r * f X))‖ ^ 2 = …
      rw [mul_assoc (cis _),mul_left_comm _ (cis _),← mul_add,← mul_add,norm_mul,cisn,one_mul,csq,← hr]; simp; /-> ⊢ … ^ 2 + (L' k (X i) * (r * f X) + co k (AA (X i)) * (r * f X)) ^ 2 = r ^ 2 * … -/ ring
    simp only [kin,K,Q,W,← sum_div,← mul_sum,sum_add_distrib,← sum_mul]; /-> ⊢ n⁻¹ * (1 / 2 * ∑ i, ∑ i_1, (fderiv ℝ f X) (Pi.single i (ee i_1)) ^ 2 + (U X + (∑ i, ∑ i_1, (co i_1 (AA (X i)) + L' i_1 (X i)) ^ 2) / 2) * f X ^ 2) = n⁻¹ * (∑ i, ∑ i_1, (fderiv ℝ f X) (Pi.single i (ee i_1)) ^ 2 + (∑ i, ∑ i_1, (co i_1 (AA (X i)) + L' i_1 (X i)) ^ 2) * f X ^ 2) / 2 + U X * (n⁻¹ * f X ^ 2) -/ ring
  let b : ContDiffBump (0:Space) := ⟨1,2,by norm_num,by norm_num⟩
  obtain ⟨z,zc,zs,z0,zp⟩ : ∃ z : Cf N → ℝ, ContDiff ℝ (⊤:ℕ∞) z ∧ HasCompactSupport z ∧ z 0=1 ∧ ∀ X (σ : Equiv.Perm (Fin N)), z (X∘σ)=z X :=
    ⟨fun X => ∏ i, b (X i),contDiff_prod fun i _ => b.contDiff.comp (contDiff_apply ℝ _ i),.intro (isCompact_univ_pi fun _ => b.hasCompactSupport) fun X h => by
      --> X : Cf N;  h : X ∉ Set.univ.pi fun x => tsupport ↑b  ⊢ ∏ i, ↑b (X i) = 0
      obtain ⟨i,h⟩ := not_forall.1 (mt Set.mem_univ_pi.2 h); /-> i : Fin N;  h : X i ∉ tsupport ↑b -/ exact prod_eq_zero (mem_univ i) (image_eq_zero_of_notMem_tsupport h),
      prod_eq_one fun _ _ => b.one_of_mem_closedBall (by simp [b]),fun X σ => Equiv.prod_comp σ fun i => b (X i)⟩
  have dom {g f : Cf N → ℝ} {a} (c : Continuous g) (s : HasCompactSupport g) (h : HI f a) : ∃ F : ℝ → ℝ, Continuous F ∧ F 0=g 0*a ∧ ∀ e : ℝ, HI (fun X => g (e•X)*f X) (F e) := by
    obtain ⟨C,k⟩ := s.exists_bound_of_continuous c
    --> C : ℝ;  k : ∀ (x : Cf N), ‖g x‖ ≤ C
    have I (e : ℝ) : Integrable fun X => g (e•X)*f X := h.1.bdd_mul (Continuous.aestronglyMeasurable (by fun_prop)) (.of_forall fun _ => k _)
    exact ⟨_,continuous_of_dominated (fun e => (I e).1) (fun e => .of_forall fun X => by rw [norm_mul]; grw [k]) (h.1.norm.const_mul C) (.of_forall fun X => by fun_prop),by simp [(h.cm _).2],fun e => .of (I e)⟩
  have d0 {f a} := @dom (z*z) f a (zc.continuous.mul zc.continuous) zs.mul_left
  --> d0 : ∀ {f : Cf N → ℝ} {a : ℝ}, HI f a → ∃ F, Continuous F ∧ F 0 = (z * z) 0 * a ∧ ∀ (e : ℝ), HI (fun X => (z * z) (e • X) * f X) (F e)
  have dc {f : Cf N → ℝ} (c : ContDiff ℝ (⊤:ℕ∞) f) (v) : Continuous fun X => fderiv ℝ f X v := (c.continuous_fderiv (by simp)).clm_apply continuous_const
  obtain ⟨F,Fc,F0,Fi⟩ := d0 hn; obtain ⟨G,Gc,G0,Gi⟩ := d0 hw
  --> F : ℝ → ℝ;  Fc : Continuous F;  F0 : F 0 = (z * z) 0 * n
  --> Fi : ∀ (e : ℝ), HI (fun X => (z * z) (e • X) * Ψ X ^ 2) (F e);  G : ℝ → ℝ;  Gc : Continuous G
  --> G0 : G 0 = (z * z) 0 * w
  --> Gi : ∀ (e : ℝ), HI (fun X => (z * z) (e • X) * ((U X + ∑ i, ∑ k, (co k (AA (X i)) + L' k (X i)) ^ 2 / 2) * Ψ X ^ 2)) (G e)
  have T (i k) : ∃ F : ℝ → ℝ, Continuous F ∧ F 0=t i k ∧ ∀ e : ℝ, HI (fun X => fderiv ℝ (fun X => z (e•X)*Ψ X) X (Pi.single i (ee k))^2) (F e) := by
    have h := ht i k; generalize (Pi.single i (ee k):Cf N)=v at *
    --> v : Fin N → Space;  h : HI (fun X => (fderiv ℝ Ψ X) v ^ 2) (t i k)
    --> ⊢ ∃ F, Continuous F ∧ F 0 = t i k ∧ ∀ (e : ℝ), HI (fun X => (fderiv ℝ (fun X => z (e • X) * Ψ X) X) v ^ 2) (F e)
    obtain ⟨A,Ac,A0,Ai⟩ := d0 h
    --> A : ℝ → ℝ;  Ac : Continuous A;  A0 : A 0 = (z * z) 0 * t i k
    --> Ai : ∀ (e : ℝ), HI (fun X => (z * z) (e • X) * (fderiv ℝ Ψ X) v ^ 2) (A e)
    obtain ⟨B,Bc,_,Bi⟩ := dom ((dc zc v).mul (dc zc v)) (zs.fderiv_apply ℝ v).mul_left hn
    --> B : ℝ → ℝ;  Bc : Continuous B
    --> left✝ : B 0 = ((fun X => (fderiv ℝ z X) v) * fun X => (fderiv ℝ z X) v) 0 * n
    --> Bi : ∀ (e : ℝ), HI (fun X => ((fun X => (fderiv ℝ z X) v) * fun X => (fderiv ℝ z X) v) (e • X) * Ψ X ^ 2) (B e)
    obtain ⟨C,Cc,_,Ci⟩ := dom ((dc zc v).mul zc.continuous) zs.mul_left (.of (((memLp_two_iff_integrable_sq (dc c v).aestronglyMeasurable).2 h.1).integrable_mul ((memLp_two_iff_integrable_sq c.continuous.aestronglyMeasurable).2 hn.1)))
    --> C : ℝ → ℝ;  Cc : Continuous C
    --> left✝ : C 0 = ((fun X => (fderiv ℝ z X) v) * z) 0 * ∫ (x : Cf N), ((fun X => (fderiv ℝ Ψ X) v) * Ψ) x
    --> Ci : ∀ (e : ℝ), HI (fun X => ((fun X => (fderiv ℝ z X) v) * z) (e • X) * ((fun X => (fderiv ℝ Ψ X) v) * Ψ) X) (C e)
    refine ⟨fun e => A e+e^2*B e+2*e*C e,by fun_prop,by simp [A0,z0],fun e => (((Ai e).add ((Bi e).cm _)).add ((Ci e).cm _)).cg (fun X => ?_) rfl⟩
    --> e : ℝ;  X : Cf N
    --> ⊢ (z * z) (e • X) * (fderiv ℝ Ψ X) v ^ 2 + e ^ 2 * (((fun X => (fderiv ℝ z X) v) * fun X => (fderiv ℝ z X) v) (e • X) * Ψ X ^ 2) + 2 * e * (((fun X => (fderiv ℝ z X) v) * z) (e • X) * ((fun X => (fderiv ℝ Ψ X) v) * Ψ) X) = …
    have : HasFDerivAt (fun X => z (e•X)*Ψ X) _ X := ((zc.differentiable (by simp) _).hasFDerivAt.comp X ((hasFDerivAt_id (𝕜:=ℝ) X).const_smul e)).mul (c.differentiable (by simp) X).hasFDerivAt
    --> this : HasFDerivAt (fun X => z (e • X) * Ψ X) ((z ∘ (e • id)) X • fderiv ℝ Ψ X + Ψ X • fderiv ℝ z ((e • id) X) ∘SL (e • ContinuousLinearMap.id ℝ (Cf N))) X
    rw [this.fderiv]; simp; /-> ⊢ z (e • X) * z (e • X) * (fderiv ℝ Ψ X) v ^ 2 + e ^ 2 * ((fderiv ℝ z (e • X)) v * (fderiv ℝ z (e • X)) v * Ψ X ^ 2) + 2 * e * ((fderiv ℝ z (e • X)) v * z (e • X) * ((fderiv ℝ Ψ X) v * Ψ X)) = (z (e • X) * (fderiv ℝ Ψ X) v + Ψ X * (e * (fderiv ℝ z (e • X)) v)) ^ 2 -/ ring
  choose T Tc T0 Ti using T
  --> T : Fin N → Fin 3 → ℝ → ℝ;  Tc : ∀ (i : Fin N) (k : Fin 3), Continuous (T i k)
  --> T0 : ∀ (i : Fin N) (k : Fin 3), T i k 0 = t i k
  --> Ti : ∀ (i : Fin N) (k : Fin 3) (e : ℝ), HI (fun X => (fderiv ℝ (fun X => z (e • X) * Ψ X) X) (Pi.single i (ee k)) ^ 2) (T i k e)
  simp only [Pi.mul_apply,z0,one_mul] at F0 G0
  --> F0 : F 0 = n;  G0 : G 0 = w
  have l := ((Fc.tendsto' 0 _ F0).inv₀ n0.ne').mul ((tendsto_finset_sum univ fun i _ => tendsto_finset_sum univ fun k _ => ((Tc i k).tendsto' 0 _ (T0 i k)).const_mul (1/2)).add (Gc.tendsto' 0 _ G0))
  --> l : Filter.Tendsto (fun x => (F x)⁻¹ * (∑ c, ∑ c_1, 1 / 2 * T c c_1 x + G x)) (nhds 0) (nhds (n⁻¹ * (∑ c, ∑ c_1, 1 / 2 * t c c_1 + w)))
  refine ge_of_tendsto (l.mono_left (nhdsWithin_le_nhds (s:={0}ᶜ))) (eventually_nhdsWithin_iff.2 (((Fc.tendsto' 0 _ F0).eventually_const_lt n0).mono fun e h e0 => ?_))
  --> e : ℝ;  h : 0 < F e;  e0 : e ∈ {0}ᶜ
  --> ⊢ sInf (ES N up U) ≤ (F e)⁻¹ * (∑ c, ∑ c_1, 1 / 2 * T c c_1 e + G e)
  refine one (f:=fun X => z (e•X)*Ψ X) (by fun_prop) (zs.comp_smul (show e≠0 from e0)).mul_right (fun i j a b X => ?_) ((Fi e).cg (fun X => by simp; ring) rfl) h ((HI.sum _ fun i _ => HI.sum _ fun k _ => (Ti i k e).cm _).add ((Gi e).cg (fun X => by simp only [W,Pi.mul_apply]; ring) rfl))
  --> i j : Fin N;  a : i ≠ j;  b : ↑i < up ↔ ↑j < up;  X : Fin N → Space
  --> ⊢ (fun X => z (e • X) * Ψ X) (X ∘ ⇑(Equiv.swap i j)) = -(fun X => z (e • X) * Ψ X) X
  dsimp only; rw [p i j a b,← zp (e•X) (Equiv.swap i j),mul_neg]; /-> ⊢ -(z (e • X ∘ ⇑(Equiv.swap i j)) * Ψ X) = -(z ((e • X) ∘ ⇑(Equiv.swap i j)) * Ψ X) -/ rfl
lemma HI.mul {X Y : Type} [MeasureSpace X] [MeasureSpace Y] [SFinite (volume : Measure X)] [SFinite (volume : Measure Y)] {f : X → ℝ} {g : Y → ℝ} {a b} (h : HI f a) (k : HI g b) : HI (fun p : X×Y => f p.1*g p.2) (a*b) :=
  ⟨h.1.mul_prod k.1,(integral_prod_mul f g).trans (by rw [h.2,k.2])⟩
lemma HI.pi {n} {f : Fin n → Space → ℝ} {a : Fin n → ℝ} (h : ∀ i, HI (f i) (a i)) : HI (fun X : Cf n => ∏ i, f i (X i)) (∏ i, a i) :=
  ⟨Integrable.fintype_prod fun i => (h i).1,by simp only [integral_fintype_prod_volume_eq_prod,(h _).2]⟩
section
variable {n : ℕ} (up : ℕ) (φ : Fin (n+2) → Space → ℝ)
def GG (n up : ℕ) : Finset (Equiv.Perm (Fin (n+2))) := {σ | ∀ l, (σ l).1<up ↔ l.1<up}
lemma mG {up σ} : σ∈GG n up ↔ ∀ l, (σ l).1<up ↔ l.1<up := by simp [GG]
def sg (σ : Equiv.Perm (Fin (n+2))) : ℝ := (σ.sign:ℤ)
lemma sg2 (σ : Equiv.Perm (Fin (n+2))) : sg σ*sg σ=1 := by rcases Int.units_eq_one_or σ.sign with h|h <;> simp [sg,h]
lemma sgs (σ) {i j : Fin (n+2)} (h : i≠j) : sg (σ*Equiv.swap i j)= -sg σ := by simp [sg,h]
lemma Gs {up σ} (h : σ∈GG n up) (i j) : σ*Equiv.swap i j∈GG n up ↔ (i.1<up ↔ j.1<up) := by
  simp only [mG,Equiv.Perm.mul_apply,mG.1 h]; refine ⟨fun k => by simpa using k j,fun k l => ?_⟩
  --> k : ↑i < up ↔ ↑j < up;  l : Fin (n + 2)  ⊢ ↑((Equiv.swap i j) l) < up ↔ ↑l < up
  rw [Equiv.swap_apply_def]; /-> ⊢ ↑(if l = i then j else if l = j then i else l) < up ↔ ↑l < up -/ split_ifs with a b <;> simp [*]
def Sl (X : Cf (n+2)) := ∑ σ∈GG n up, sg σ*∏ l, φ (σ l) (X l)
lemma SlP : Pauli up (Sl up φ) := fun i j a b X => by
  --> ⊢ Sl up φ (X ∘ ⇑(Equiv.swap i j)) = -Sl up φ X
  simp only [Sl,← sum_neg_distrib]
  --> ⊢ ∑ σ ∈ GG n up, sg σ * ∏ l, φ (σ l) ((X ∘ ⇑(Equiv.swap i j)) l) = ∑ x ∈ GG n up, -(sg x * ∏ l, φ (x l) (X l))
  refine sum_nbij' (·*Equiv.swap i j) (·*Equiv.swap i j) (fun σ h => (Gs h i j).2 b) (fun σ h => (Gs h i j).2 b) (by simp) (by simp) fun σ _ => ?_
  --> σ : Equiv.Perm (Fin (n + 2));  x✝ : σ ∈ GG n up
  --> ⊢ … = -(sg (σ * Equiv.swap i j) * ∏ l, φ ((σ * Equiv.swap i j) l) (X l))
  rw [sgs _ a,← Equiv.prod_comp (Equiv.swap i j)]; /-> ⊢ sg σ * ∏ i_1, φ (σ ((Equiv.swap i j) i_1)) ((X ∘ ⇑(Equiv.swap i j)) ((Equiv.swap i j) i_1)) = -(-sg σ * …) -/ simp
def S1 (f : Fin (n+2) → Space → ℝ) (i : Fin (n+2)) (X : Cf (n+2)) := ∑ σ∈GG n up, sg σ*(f (σ i) (X i)*∏ l, φ (σ (i.succAbove l)) (X (i.succAbove l)))
lemma S1e (i X) : S1 up φ φ i X=Sl up φ X := by simp only [Sl,S1,Fin.prod_univ_succAbove _ i]
variable {up φ} (O : ∀ a b : Fin (n+2), (a.1<up ↔ b.1<up) → HI (fun x => φ a x*φ b x) (if a=b then 1 else 0))
include O
lemma sc1 {f : Fin (n+2) → Space → ℝ} {V : Space → ℝ} {h : Fin (n+2) → Fin (n+2) → ℝ} (H : ∀ a b, HI (fun x => V x*(f a x*f b x)) (h a b)) (i) :
    HI (fun X => V (X i)*S1 up φ f i X^2) (∑ σ∈GG n up, h (σ i) (σ i)) := by
  refine (HI.sum (GG n up) fun σ a => HI.sum (GG n up) fun τ b => (((H (σ i) (τ i)).mul (HI.pi fun l => O (σ (i.succAbove l)) (τ (i.succAbove l)) (by rw [mG.1 a,mG.1 b]))).mp (outP i)).cm (sg σ*sg τ)).cg (fun X => ?_) (sum_congr rfl fun σ a => ?_)
  --> X : Cf (n + 1 + 1)
  --> ⊢ ∑ i_1 ∈ GG n up, ∑ i_2 ∈ GG n up, sg i_1 * sg i_2 * (V (X i, fun j => X (i.succAbove j)).1 * (f (i_1 i) (X i, fun j => X (i.succAbove j)).1 * f (i_2 i) (X i, fun j => X (i.succAbove j)).1) * ∏ i_3, φ (i_1 (i.succAbove i_3)) ((X i, fun j => X (i.succAbove j)).2 i_3) * φ (i_2 (i.succAbove i_3)) ((X i, fun j => X (i.succAbove j)).2 i_3)) = V (X i) * S1 up φ f i X ^ 2
  · rw [sq,S1,sum_mul_sum]; simp only [mul_sum,prod_mul_distrib]; congr! 2; ring
  --> σ : Equiv.Perm (Fin (n + 2));  a : σ ∈ GG n up
  --> ⊢ ∑ i_1 ∈ GG n up, sg σ * sg i_1 * (h (σ i) (i_1 i) * ∏ i_2, if σ (i.succAbove i_2) = i_1 (i.succAbove i_2) then 1 else 0) = h (σ i) (σ i)
  rw [sum_eq_single_of_mem σ a fun τ _ e => ?_]; /-> ⊢ sg σ * sg σ * (h (σ i) (σ i) * ∏ i_1, if σ (i.succAbove i_1) = σ (i.succAbove i_1) then 1 else 0) = h (σ i) (σ i) -/ simp [sg2]
  --> τ : Equiv.Perm (Fin (n + 2));  x✝ : τ ∈ GG n up;  e : τ ≠ σ
  --> ⊢ sg σ * sg τ * (h (σ i) (τ i) * ∏ i_1, if σ (i.succAbove i_1) = τ (i.succAbove i_1) then 1 else 0) = 0
  rw [prod_boole,if_neg]; /-> ⊢ sg σ * sg τ * (h (σ i) (τ i) * 0) = 0 -/ simp
  --> ⊢ ¬∀ i_1 ∈ univ, σ (i.succAbove i_1) = τ (i.succAbove i_1)
  intro k; have k (l) (h : l≠i) : σ l=τ l := by obtain ⟨l,rfl⟩ := Fin.exists_succAbove_eq h; /-> k : ∀ i_1 ∈ univ, σ (i.succAbove i_1) = τ (i.succAbove i_1);  l : Fin (n + 1);  h : i.succAbove l ≠ i  ⊢ σ (i.succAbove l) = τ (i.succAbove l) -/ exact k l (mem_univ _)
  --> ⊢ False
  refine e (Equiv.ext fun l => ?_); obtain ⟨m,hm⟩ := σ.surjective (τ l); have := @τ.injective; /-> l m : Fin (n + 2);  hm : σ m = τ l;  this : Function.Injective ⇑τ  ⊢ τ l = σ l -/ grind
lemma sc2 {K : Fin (n+2) → Fin (n+2) → Fin (n+2) → Fin (n+2) → ℝ} (H : ∀ a b c d, HI (fun p : Space×Space => φ a p.1*φ b p.1*(φ c p.2*φ d p.2*(1/‖p.1-p.2‖))) (K a b c d)) (i j) :
    HI (fun X => 1/‖X i-X j‖*Sl up φ X^2) (∑ σ∈GG n up, (K (σ i) (σ i) (σ j) (σ j)-if (σ i).1<up ↔ (σ j).1<up then K (σ i) (σ j) (σ j) (σ i) else 0)) := by
  by_cases e : j=i; /-> e : j = i -/ simp [e,HI]
  --> e : ¬j = i
  obtain ⟨k,hk⟩ := Fin.exists_succAbove_eq e
  --> k : Fin (n + 1);  hk : i.succAbove k = j
  have m : MeasurePreserving fun X : Cf (n+2) => (((X i,X j),fun l => X (i.succAbove (k.succAbove l))) : (Space×Space)×Cf n) := hk ▸ (measurePreserving_prodAssoc volume volume volume).symm.comp (((MeasurePreserving.id _).prod (outP k)).comp (outP i))
  refine (HI.sum (GG n up) fun σ a => HI.sum (GG n up) fun τ b => (((H (σ i) (τ i) (σ j) (τ j)).mul (HI.pi fun l => O (σ (i.succAbove (k.succAbove l))) (τ (i.succAbove (k.succAbove l))) (by rw [mG.1 a,mG.1 b]))).mp m).cm (sg σ*sg τ)).cg (fun X => ?_) (sum_congr rfl fun σ a => ?_)
  --> X : Cf (n + 2)  ⊢ (long)
  · rw [sq,Sl,sum_mul_sum]; simp only [mul_sum,prod_mul_distrib,Fin.prod_univ_succAbove _ i,Fin.prod_univ_succAbove _ k,hk]; congr! 2; /-> x✝¹ : Equiv.Perm (Fin (n + 2));  a✝¹ : x✝¹ ∈ GG n up;  x✝ : Equiv.Perm (Fin (n + 2));  a✝ : x✝ ∈ GG n up  ⊢ (long) -/ ring
  --> σ : Equiv.Perm (Fin (n + 2));  a : σ ∈ GG n up
  --> ⊢ ∑ i_1 ∈ GG n up, sg σ * sg i_1 * (K (σ i) (i_1 i) (σ j) (i_1 j) * ∏ i_2, if σ (i.succAbove (k.succAbove i_2)) = i_1 (i.succAbove (k.succAbove i_2)) then 1 else 0) = K (σ i) (σ i) (σ j) (σ j) - …
  have q (τ : Equiv.Perm (Fin (n+2))) : (∀ l∈univ, σ (i.succAbove (k.succAbove l))=τ (i.succAbove (k.succAbove l))) ↔ τ=σ ∨ τ=σ*Equiv.swap i j := by
    constructor
    --> ⊢ … → τ = σ ∨ τ = σ * Equiv.swap i j
    · intro h; obtain ⟨r,rfl⟩ := mul_left_surjective σ τ
      --> r : Equiv.Perm (Fin (n + 2))
      --> h : ∀ l ∈ univ, σ (i.succAbove (k.succAbove l)) = ((fun x => σ * x) r) (i.succAbove (k.succAbove l))
      --> ⊢ (fun x => σ * x) r = σ ∨ (fun x => σ * x) r = σ * Equiv.swap i j
      have h (l) (a : l≠i) (b : l≠j) : r l=l := by
        obtain ⟨l,rfl⟩ := Fin.exists_succAbove_eq a; obtain ⟨l,rfl⟩ := Fin.exists_succAbove_eq (show l≠k by rintro rfl; exact b hk); /-> l : Fin n;  a : i.succAbove (k.succAbove l) ≠ i;  b : i.succAbove (k.succAbove l) ≠ j  ⊢ r (i.succAbove (k.succAbove l)) = i.succAbove (k.succAbove l) -/ simpa using (h l (mem_univ _)).symm
      have x := h (r i); have y := h (r j); have z := r.injective.ne e
      --> x : r i ≠ i → r i ≠ j → r (r i) = r i;  y : r j ≠ i → r j ≠ j → r (r j) = r j;  z : r j ≠ r i
      rw [r.injective.eq_iff] at x y; clear * - h x y z e
      --> x : r i ≠ i → r i ≠ j → r i = i;  y : r j ≠ i → r j ≠ j → r j = j
      by_cases c : r i=i
      --> c : r i = i
      · left; ext1 l; /-> l : Fin (n + 2)  ⊢ ((fun x => σ * x) r) l = σ l -/ exact congrArg σ (by grind)
      --> c : ¬r i = i
      · right; ext1 l; /-> l : Fin (n + 2)  ⊢ ((fun x => σ * x) r) l = (σ * Equiv.swap i j) l -/ exact congrArg σ (by rw [Equiv.swap_apply_def]; /-> ⊢ r l = if l = i then j else if l = j then i else l -/ grind)
    --> ⊢ τ = σ ∨ τ = σ * Equiv.swap i j → ∀ l ∈ univ, σ (i.succAbove (k.succAbove l)) = τ (i.succAbove (k.succAbove l))
    · rintro (rfl|rfl) l _; /-> a : τ ∈ GG n up;  l : Fin n;  a✝ : l ∈ univ  ⊢ τ (i.succAbove (k.succAbove l)) = τ (i.succAbove (k.succAbove l)) -/ rfl
      --> l : Fin n;  a✝ : l ∈ univ
      --> ⊢ σ (i.succAbove (k.succAbove l)) = (σ * Equiv.swap i j) (i.succAbove (k.succAbove l))
      rw [Equiv.Perm.mul_apply,Equiv.swap_apply_of_ne_of_ne] <;> simp [← hk]
  trans ∑ τ∈GG n up, ((if τ=σ then K (σ i) (σ i) (σ j) (σ j) else 0)-if τ=σ*Equiv.swap i j then K (σ i) (σ j) (σ j) (σ i) else 0)
  --> ⊢ … = ∑ τ ∈ GG n up, ((if τ = σ then K (σ i) (σ i) (σ j) (σ j) else 0) - if τ = σ * Equiv.swap i j then K (σ i) (σ j) (σ j) (σ i) else 0)
  · refine sum_congr rfl fun τ _ => ?_; simp only [prod_boole,q]
    --> τ : Equiv.Perm (Fin (n + 2));  x✝ : τ ∈ GG n up
    --> ⊢ sg σ * sg τ * (K (σ i) (τ i) (σ j) (τ j) * if τ = σ ∨ τ = σ * Equiv.swap i j then 1 else 0) = … - …
    by_cases x : τ=σ; /-> x : τ = σ -/ simp [x,sg2,Ne.symm e]
    --> x : ¬τ = σ
    by_cases y : τ=σ*Equiv.swap i j; simp [y,sg2,sgs,Ne.symm e]; /-> y : ¬τ = σ * Equiv.swap i j -/ simp [x,y]
  --> ⊢ ∑ τ ∈ GG n up, ((if τ = σ then K (σ i) (σ i) (σ j) (σ j) else 0) - if τ = σ * Equiv.swap i j then K (σ i) (σ j) (σ j) (σ i) else 0) = …
  · simp only [sum_sub_distrib,sum_ite_eq',a,if_true,Gs a,mG.1 a]
lemma slater {Z : List (ℝ×Space)} {E : ℝ} {L : Space → ℝ} {L' : Fin 3 → Space → ℝ} (cL : ContDiff ℝ (⊤:ℕ∞) L) (dL : ∀ k, PD k L (L' k))
    (c : ∀ a, ContDiff ℝ (⊤:ℕ∞) (φ a)) {f : Fin 3 → Fin (n+2) → Space → ℝ} (d : ∀ k a, PD k (φ a) (f k a))
    {t : Fin 3 → Fin (n+2) → Fin (n+2) → ℝ} (T : ∀ k a b, HI (fun x => 1*(f k a x*f k b x)) (t k a b))
    {v : Fin (n+2) → Fin (n+2) → ℝ} (V : ∀ a b, HI (fun x => (∑ k, (co k (AA x)+L' k x)^2/2-(Z.map fun n => n.1/‖x-n.2‖).sum)*(φ a x*φ b x)) (v a b))
    {K : Fin (n+2) → Fin (n+2) → Fin (n+2) → Fin (n+2) → ℝ} (H : ∀ a b c d, HI (fun p : Space×Space => φ a p.1*φ b p.1*(φ c p.2*φ d p.2*(1/‖p.1-p.2‖))) (K a b c d))
    (B : BddBelow (ES (n+2) up fun X => coulomb Z X+E)) :
    sInf (ES (n+2) up fun X => coulomb Z X+E)≤E+∑ a, (∑ k, 1/2*t k a a+v a a+∑ b, 1/2*(K a a b b-if a.1<up ↔ b.1<up then K a b b a else 0)) := by
  have C : ContDiff ℝ (⊤:ℕ∞) (Sl up φ) := ContDiff.sum fun σ _ => contDiff_const.mul (contDiff_prod fun l _ => (c _).comp (contDiff_apply ℝ _ l))
  have N : HI (fun X => Sl up φ X^2) (GG n up).card := by
    refine (HI.sum (GG n up) fun σ a => HI.sum (GG n up) fun τ b => (HI.pi fun l => O (σ l) (τ l) (by rw [mG.1 a,mG.1 b])).cm (sg σ*sg τ)).cg (fun X => ?_) ?_
    --> X : Cf (n + 2)
    --> ⊢ ∑ i ∈ GG n up, ∑ i_1 ∈ GG n up, sg i * sg i_1 * ∏ i_2, φ (i i_2) (X i_2) * φ (i_1 i_2) (X i_2) = Sl up φ X ^ 2
    · rw [sq,Sl,sum_mul_sum]; simp only [prod_mul_distrib]; congr! 2; /-> x✝¹ : Equiv.Perm (Fin (n + 2));  a✝¹ : x✝¹ ∈ GG n up;  x✝ : Equiv.Perm (Fin (n + 2));  a✝ : x✝ ∈ GG n up  ⊢ sg x✝¹ * sg x✝ * ((∏ x, φ (x✝¹ x) (X x)) * ∏ x, φ (x✝ x) (X x)) = (sg x✝¹ * ∏ l, φ (x✝¹ l) (X l)) * (sg x✝ * ∏ l, φ (x✝ l) (X l)) -/ ring
    --> ⊢ (∑ i ∈ GG n up, ∑ i_1 ∈ GG n up, sg i * sg i_1 * ∏ i_2, if i i_2 = i_1 i_2 then 1 else 0) = ↑(#(GG n up))
    · simp +contextual only [prod_boole,mem_univ,true_implies,← Equiv.ext_iff]; /-> ⊢ (∑ x ∈ GG n up, ∑ x_1 ∈ GG n up, sg x * sg x_1 * if x = x_1 then 1 else 0) = ↑(#(GG n up)) -/ simp [sg2]
  have p : (0:ℝ)<(GG n up).card := Nat.cast_pos.2 (card_pos.2 ⟨1,by simp [mG]⟩)
  have D (i k X) : fderiv ℝ (Sl up φ) X (Pi.single i (ee k))=S1 up φ (f k) i X := by
    refine HasDerivAt.unique ((C.differentiable (by simp) X).hasFDerivAt.hasLineDerivAt _) ?_
    --> ⊢ HasDerivAt (fun t => Sl up φ (X + t • Pi.single i (ee k))) (S1 up φ (f k) i X) 0
    simp only [← S1e up φ i,S1,Pi.add_apply,Pi.smul_apply,Pi.single_eq_same,Pi.single_eq_of_ne (Fin.succAbove_ne i _),smul_zero,add_zero]
    --> ⊢ HasDerivAt (fun t => ∑ x ∈ GG n up, sg x * (φ (x i) (X i + t • ee k) * ∏ x_1, φ (x (i.succAbove x_1)) (X (i.succAbove x_1)))) (∑ σ ∈ GG n up, sg σ * (f k (σ i) (X i) * ∏ l, φ (σ (i.succAbove l)) (X (i.succAbove l)))) 0
    exact HasDerivAt.fun_sum fun σ _ => ((d k _ _).mul_const _).const_mul _
  refine (cutoff cL dL C (SlP up φ) N p (fun i k => (sc1 O (T k) i).cg (fun X => by rw [D,one_mul]) rfl) (((N.cm E).add (HI.sum univ fun i _ => (sc1 O V i).add (HI.sum univ fun j _ => (sc2 O H i j).cm (1/2)))).cg (fun X => ?_) rfl) B).trans_eq ?_
  --> X : Cf (n + 2)
  --> ⊢ E * Sl up φ X ^ 2 + ∑ i, ((∑ k, (co k (AA (X i)) + L' k (X i)) ^ 2 / 2 - (List.map (fun n => n.1 / ‖X i - n.2‖) Z).sum) * S1 up φ φ i X ^ 2 + ∑ i_1, 1 / 2 * (1 / ‖X i - X i_1‖ * Sl up φ X ^ 2)) = (coulomb Z X + E + ∑ i, ∑ k, (co k (AA (X i)) + L' k (X i)) ^ 2 / 2) * Sl up φ X ^ 2
  · simp only [S1e,sum_add_distrib,← mul_sum,← sum_mul,half,coulomb,sum_sub_distrib]; /-> ⊢ E * Sl up φ X ^ 2 + ((∑ x, ∑ k, (co k (AA (X x)) + L' k (X x)) ^ 2 / 2 - ∑ x, (List.map (fun n => n.1 / ‖X x - n.2‖) Z).sum) * Sl up φ X ^ 2 + 1 / 2 * ((2 * ∑ i, ∑ j < i, 1 / ‖X i - X j‖) * Sl up φ X ^ 2)) = (∑ i, ∑ j < i, 1 / ‖X i - X j‖ - ∑ x, (List.map (fun n => n.1 / ‖X x - n.2‖) Z).sum + E + ∑ x, ∑ k, (co k (AA (X x)) + L' k (X x)) ^ 2 / 2) * Sl up φ X ^ 2 -/ ring
  --> ⊢ (↑(#(GG n up)))⁻¹ * (∑ i, ∑ k, 1 / 2 * ∑ σ ∈ GG n up, t k (σ i) (σ i) + (E * ↑(#(GG n up)) + ∑ i, (∑ σ ∈ GG n up, v (σ i) (σ i) + ∑ i_1, 1 / 2 * ∑ σ ∈ GG n up, (K (σ i) (σ i) (σ i_1) (σ i_1) - if ↑(σ i) < up ↔ ↑(σ i_1) < up then K (σ i) (σ i_1) (σ i_1) (σ i) else 0)))) = …
  rw [inv_mul_eq_iff_eq_mul₀ p.ne',mul_add,add_left_comm,mul_comm E,← nsmul_eq_mul _ (∑ _, _),← sum_const]; congr 1
  --> ⊢ … + … = ∑ _x ∈ GG n up, ∑ x, (∑ k, 1 / 2 * t k x x + v x x + ∑ b, 1 / 2 * (K x x b b - if ↑x < up ↔ ↑b < up then K x b b x else 0))
  simp only [mul_sum,sum_comm (t:=GG n up),← sum_add_distrib]
  --> ⊢ ∑ x ∈ GG n up, ∑ x_1, (∑ x_2, 1 / 2 * t x_2 (x x_1) (x x_1) + (v (x x_1) (x x_1) + ∑ x_2, 1 / 2 * (K (x x_1) (x x_1) (x x_2) (x x_2) - if ↑(x x_1) < up ↔ ↑(x x_2) < up then K (x x_1) (x x_2) (x x_2) (x x_1) else 0))) = …
  refine sum_congr rfl fun σ _ => Fintype.sum_equiv σ _ _ fun i => ?_
  --> σ : Equiv.Perm (Fin (n + 2));  x✝ : σ ∈ GG n up;  i : Fin (n + 2)
  --> ⊢ ∑ x, 1 / 2 * t x (σ i) (σ i) + (v (σ i) (σ i) + ∑ x, 1 / 2 * (K (σ i) (σ i) (σ x) (σ x) - if ↑(σ i) < up ↔ ↑(σ x) < up then K (σ i) (σ x) (σ x) (σ i) else 0)) = ∑ k, 1 / 2 * t k (σ i) (σ i) + v (σ i) (σ i) + ∑ b, 1 / 2 * (K (σ i) (σ i) b b - if ↑(σ i) < up ↔ ↑b < up then K (σ i) b b (σ i) else 0)
  rw [add_assoc]; congr 2; /-> ⊢ ∑ x, 1 / 2 * (K (σ i) (σ i) (σ x) (σ x) - if ↑(σ i) < up ↔ ↑(σ x) < up then K (σ i) (σ x) (σ x) (σ i) else 0) = ∑ b, 1 / 2 * (K (σ i) (σ i) b b - if ↑(σ i) < up ↔ ↑b < up then K (σ i) b b (σ i) else 0) -/ exact Fintype.sum_equiv σ _ _ fun j => rfl
end
open Numerics
def NR (i : ℕ) := V3 (nx i) (ny i) (nz i)
lemma nuc : nuclei=(List.range 17).map fun i => (nq i,NR i) := by
  simp only [List.range,List.range.loop,List.map,NR,V3,nq,nx,ny,nz,nuclei]; norm_num
lemma dde (x y z u v w) : dd x y z u v w=d2 (V3 x y z) (V3 u v w) := rfl
lemma nucs (f : ℝ×Space → ℝ) : (nuclei.map f).sum=∑ a∈range 17, f (nq a,NR a) := by rw [nuc,List.map_map]; /-> ⊢ (List.map (f ∘ fun i => (nq i, NR i)) (List.range 17)).sum = ∑ a ∈ range 17, f (nq a, NR a) -/ rfl
lemma nuce : nuclearRepulsion nuclei=en := by
  simp only [nuc,en,dde,d2r,← NR.eq_1,List.range,List.range.loop,List.map,nuclearRepulsion,List.sum_cons,List.sum_nil,sum_range_succ,sum_range_zero,Nat.reduceSub,Nat.reduceAdd,add_assoc,zero_add,add_zero]
lemma cle {v} (h : 0<v) (u) : cl v u=Cl v u := by
  unfold cl; split_ifs with k
  --> k : u < 123e-15  ⊢ tsp / √v * boys 0 (u / v) = Cl v u
  · rw [Clb _ _ h,tsp]
  --> k : ¬u < 123e-15  ⊢ erf √(u / v) / √u = Cl v u
  · have p : 0<u := by linarith
    rw [Real.sqrt_div p.le,← Cle _ (Real.sqrt_pos.2 p),Real.sq_sqrt p.le]
lemma Clbd {v u} (h : 0<v) (k : 0≤u) : |Cl v u|≤2/√v := by
  have a := intervalIntegral.norm_integral_le_of_norm_le_const (a:=0) (b:=(√v)⁻¹) (C:=1) (f:=fun t => Real.exp (-u*t^2)) fun t _ => by simp; /-> t : ℝ;  x✝ : t ∈ Set.uIoc 0 (√v)⁻¹  ⊢ 0 ≤ u * t ^ 2 -/ positivity
  --> a : ‖∫ (x : ℝ) in 0..(√v)⁻¹, Real.exp (-u * x ^ 2)‖ ≤ 1 * |(√v)⁻¹ - 0|
  have b : 1≤√Real.pi := Real.one_le_sqrt.2 (by linarith [Real.two_le_pi])
  rw [Cl,abs_mul,abs_of_pos (by positivity),← Real.norm_eq_abs]; grw [a,← b]; /-> ⊢ 2 / 1 * (1 * |(√v)⁻¹ - 0|) ≤ 2 / √v -/ simp [abs_of_nonneg,div_eq_mul_inv]
lemma lin2 {q} (h : 0<q) (Q U V : Space) (u v : ℝ) : HI (fun x => (u+dot U x)*(v+dot V x)*ga q Q x) (vol q*((u+dot U Q)*(v+dot V Q)+dot U V/(2*q))) := by
  refine ⟨((gaD h Q).tm (by fun_prop)).int,Complex.ofReal_injective ?_⟩
  --> ⊢ ↑(∫ (x : Space), … x) = ↑…
  rw [← integral_complex_ofReal]
  --> ⊢ ∫ (x : Space), ↑((u + dot U x) * (v + dot V x) * ga q Q x) = …
  refine Eq.trans ?_ ((cg_qq h Q 0 (fun k => ![(u+dot U Q)/3,co k U,0]) (fun k => ![(v+dot V Q)/3,co k V,0])).trans ?_)
  --> ⊢ … = ∫ (x : Space), ((∑ k, ∑ n, ![(↑u + ↑(dot U Q)) / 3, ↑(co k U), 0] n * (↑(co k x) - cm q Q 0 k) ^ ↑n) * ∑ k, ∑ n, ![(↑v + ↑(dot V Q)) / 3, ↑(co k V), 0] n * (↑(co k x) - cm q Q 0 k) ^ ↑n) * cg q Q 0 x
  · congr 1; ext x; simp [Fin.sum_univ_three,cm,cg,dot]; left; ring
  · rw [cg_int h]; simp [Fin.sum_univ_three,dot]; ring
def UR (i : ℕ) := V3 (ux i) (uy i) (uz i)
def LR (i : ℕ) := V3 (lx i) (ly i) (lz i)
def PR (i j : ℕ) := V3 (Px i j) (Py i j) (Pz i j)
def ug (i : ℕ) := ga (ua i) (UR i)
lemma uap (i j) : 0<ua i+ua j := by unfold ua; /-> ⊢ 0 < Real.exp (ul i) + Real.exp (ul j) -/ positivity
lemma Pvp (i j) : 0<Pv i j := one_div_pos.2 (uap i j)
lemma lap (m) : 0≤la m := by unfold la; /-> ⊢ 0 ≤ if m = 0 then 0 else |ld m| -/ positivity
lemma ugm (i j x) : ug i x*ug j x=Pe i j*ga (ua i+ua j) (PR i j) x := gamul (uap i j) ..
lemma voe : vo=vol := rfl
lemma ugh (i j x) : ug i x*ug j x=SP i j*Hs (Pv i j) (d2 x (PR i j)) := by
  have := volp (uap i j); rw [ugm,SP,Hs,Pv,one_div,inv_inv,voe,ga]; /-> this : 0 < vol (ua i + ua j)  ⊢ Pe i j * Real.exp (-(ua i + ua j) * d2 x (PR i j)) = Pe i j * vol (ua i + ua j) * (Real.exp (-(ua i + ua j) * d2 x (PR i j)) / vol (ua i + ua j)) -/ field_simp
def lin (m : ℕ) (k : Fin 3) (x : Space) := de m 0*co k (AA x)+lg m*(co k x-co k (LR m))
def LAM (x : Space) := ∑ m∈range (gz2+1), lw m*ga (la m) (LR m) x
def LAM' (k : Fin 3) (x : Space) := ∑ m∈range (gz2+1), lw m*(-2*la m*(co k x-co k (LR m))*ga (la m) (LR m) x)
lemma lins (k x) : co k (AA x)+LAM' k x=∑ m∈range (gz2+1), lin m k x*ga (la m) (LR m) x := by
  simp only [lin,add_mul,sum_add_distrib,LAM']; congr 1
  --> ⊢ co k (AA x) = ∑ x_1 ∈ range (gz2 + 1), de x_1 0 * co k (AA x) * ga (la x_1) (LR x_1) x
  · simp [de,la,ga]
  --> ⊢ ∑ m ∈ range (gz2 + 1), lw m * (-2 * la m * (co k x - co k (LR m)) * ga (la m) (LR m) x) = ∑ x_1 ∈ range (gz2 + 1), lg x_1 * (co k x - co k (LR x_1)) * ga (la x_1) (LR x_1) x
  · congr! 1; unfold lg; /-> x✝ : ℕ;  a✝ : x✝ ∈ range (gz2 + 1)  ⊢ lw x✝ * (-2 * la x✝ * (co k x - co k (LR x✝)) * ga (la x✝) (LR x✝) x) = -2 * la x✝ * lw x✝ * (co k x - co k (LR x✝)) * ga (la x✝) (LR x✝) x -/ ring
lemma G2I (m n) {p} (h : 0<p) (x y z) : HI (fun r => ga p (V3 x y z) r*ga (la n) (LR n) r*∑ k, lin m k r*lin n k r) (G2 m n p x y z) := by
  have q := add_pos_of_pos_of_nonneg h (lap n)
  --> q : 0 < p + la n
  let U (m) : Fin 3 → Space := ![V3 (lg m) (-0.105*de m 0) 0,V3 (0.105*de m 0) (lg m) 0,V3 0 0 (lg m)]
  simp only [gamul q,mul_assoc (Real.exp _)]
  --> ⊢ HI (fun r => Real.exp (-(p * la n / (p + la n)) * d2 (V3 x y z) (LR n)) * (ga (p + la n) (mid p (V3 x y z) (la n) (LR n)) r * ∑ k, lin m k r * lin n k r)) (G2 m n p x y z)
  refine HI.cm ((HI.sum univ fun k _ => lin2 q (mid p (V3 x y z) (la n) (LR n)) (U m k) (U n k) (-lg m*co k (LR m)) (-lg n*co k (LR n))).cg (fun r => ?_) ?_) _
  --> r : Space
  --> ⊢ ∑ i, (-lg m * co i (LR m) + dot (U m i) r) * (-lg n * co i (LR n) + dot (U n i) r) * … = ga (p + la n) (mid p (V3 x y z) (la n) (LR n)) r * ∑ k, lin m k r * lin n k r
  all_goals simp only [Fin.sum_univ_three,U,Matrix.cons_val,dot,co0,co1,co2,lin,AA,mid,LR,L1,L2,voe]
  ring; generalize p+la n=q; /-> q : ℝ  ⊢ (long) -/ ring
lemma G1I (m) {p} (h : 0<p) (x y z) : HI (fun r => ga p (V3 x y z) r*ga (la m) (LR m) r*∑ n∈range (gz2+1), ga (la n) (LR n) r*∑ k, lin m k r*lin n k r) (G1 m p x y z) := by
  have q := add_pos_of_pos_of_nonneg h (lap m)
  --> q : 0 < p + la m
  simp only [gamul q,mul_assoc (Real.exp _)]
  --> ⊢ HI (fun r => Real.exp (-(p * la m / (p + la m)) * d2 (V3 x y z) (LR m)) * (ga (p + la m) (mid p (V3 x y z) (la m) (LR m)) r * …)) (G1 m p x y z)
  exact HI.cm ((HI.sum _ fun n _ => G2I m n q _ _ _).cg (fun r => by simp only [mul_assoc,← mul_sum]; rfl) rfl) _
lemma hvI (i j) : HI (fun x => (∑ k, (co k (AA x)+LAM' k x)^2/2-(nuclei.map fun n => n.1/‖x-n.2‖).sum)*(ug i x*ug j x)) (hv i j) := by
  simp only [sub_mul,hv,cle (Pvp i j),nucs]
  --> ⊢ HI (fun x => (∑ k, (co k (AA x) + LAM' k x) ^ 2 / 2) * (ug i x * ug j x) - (∑ x_1 ∈ range 17, nq x_1 / ‖x - NR x_1‖) * (ug i x * ug j x)) (Pe i j / 2 * ∑ m ∈ range (gz2 + 1), G1 m (ua i + ua j) (Px i j) (Py i j) (Pz i j) - ∑ x ∈ range 17, nq x * (SP i j * Cl (Pv i j) (dd (Px i j) (Py i j) (Pz i j) (nx x) (ny x) (nz x))))
  refine HI.sub (((HI.sum _ fun m _ => G1I m (uap i j) _ _ _).cm _).cg (fun x => ?_) rfl) ((HI.sum _ fun a _ => ((Ccv0 (Pvp i j) (PR i j) (NR a)).cm _).cm _).cg (fun x => ?_) rfl)
  --> x : Space
  --> ⊢ Pe i j / 2 * ∑ i_1 ∈ range (gz2 + 1), ga (ua i + ua j) (V3 (Px i j) (Py i j) (Pz i j)) x * ga (la i_1) (LR i_1) x * ∑ n ∈ range (gz2 + 1), ga (la n) (LR n) x * ∑ k, lin i_1 k x * lin n k x = …
  · simp only [lins,sq,sum_mul_sum,ugm,PR]; simp only [Fin.sum_univ_three,sum_div,← sum_add_distrib,sum_mul,mul_sum]; congr! 2; /-> a✝¹ : x✝¹ ∈ range (gz2 + 1);  a✝ : x✝ ∈ range (gz2 + 1)  ⊢ (long) -/ ring
  --> x : Space
  --> ⊢ ∑ i_1 ∈ range 17, nq i_1 * (SP i j * (Hs (Pv i j) (d2 x (PR i j)) * (1 / ‖x - NR i_1‖))) = …
  · rw [sum_mul,ugh]; congr! 1; /-> a✝ : x✝ ∈ range 17  ⊢ nq x✝ * (SP i j * (Hs (Pv i j) (d2 x (PR i j)) * (1 / ‖x - NR x✝‖))) = nq x✝ / ‖x - NR x✝‖ * (SP i j * Hs (Pv i j) (d2 x (PR i j))) -/ ring
def ug' (k : Fin 3) (i : ℕ) (x : Space) := -2*ua i*(co k x-co k (UR i))*ug i x
def tk (k : Fin 3) (i j : ℕ) := 4*ua i*ua j*SP i j*((co k (PR i j)-co k (UR i))*(co k (PR i j)-co k (UR j))+Pv i j/2)
lemma tkI (k i j) : HI (fun x => 1*(ug' k i x*ug' k j x)) (tk k i j) := by
  have e (x) : dot (ee k) x=co k x := by fin_cases k <;> simp [dot,ee,co]
  refine ((lin2 (uap i j) (PR i j) (ee k) (ee k) (-co k (UR i)) (-co k (UR j))).cm (4*ua i*ua j*Pe i j)).cg (fun x => ?_) ?_
  --> x : Space
  --> ⊢ 4 * ua i * ua j * Pe i j * ((-co k (UR i) + dot (ee k) x) * (-co k (UR j) + dot (ee k) x) * ga (ua i + ua j) (PR i j) x) = 1 * (ug' k i x * ug' k j x)
  · simp only [e,ug']; /-> ⊢ 4 * ua i * ua j * Pe i j * ((-co k (UR i) + co k x) * (-co k (UR j) + co k x) * ga (ua i + ua j) (PR i j) x) = 1 * (-2 * ua i * (co k x - co k (UR i)) * ug i x * (-2 * ua j * (co k x - co k (UR j)) * ug j x)) -/ linear_combination -4*ua i*ua j*(co k x-co k (UR i))*(co k x-co k (UR j))*ugm i j x
  --> ⊢ 4 * ua i * ua j * Pe i j * (vol (ua i + ua j) * ((-co k (UR i) + dot (ee k) (PR i j)) * (-co k (UR j) + dot (ee k) (PR i j)) + dot (ee k) (ee k) / (2 * (ua i + ua j)))) = tk k i j
  · simp only [e,tk,SP,voe,Pv,show co k (ee k)=1 by simp [co,ee]]; generalize ua i+ua j=q; /-> q : ℝ  ⊢ 4 * ua i * ua j * Pe i j * (vol q * ((-co k (UR i) + co k (PR i j)) * (-co k (UR j) + co k (PR i j)) + 1 / (2 * q))) = 4 * ua i * ua j * (Pe i j * vol q) * ((co k (PR i j) - co k (UR i)) * (co k (PR i j) - co k (UR j)) + 1 / q / 2) -/ ring
def ERI (i j k l : ℕ) := SP i j*SP k l*Cl (Pv i j+Pv k l) (d2 (PR i j) (PR k l))
lemma eriI (i j k l) : HI (fun p : Space×Space => ug i p.1*ug j p.1*(ug k p.2*ug l p.2*(1/‖p.1-p.2‖))) (ERI i j k l) :=
  ((Cee (Pvp i j) (Pvp k l) _ _).cm _).cg (fun p => by simp only [ugh]; ring) rfl
def BB (n : ℕ) (M : ℕ → ℕ → ℝ) (x y : ℕ → ℝ) := ∑ i∈range n, ∑ j∈range n, x i*y j*M i j
def fc {X : Type} (n : ℕ) (c : ℕ → ℝ) (f : ℕ → X → ℝ) (x : X) := ∑ i∈range n, c i*f i x
lemma bil {X : Type} [MeasureSpace X] {V : X → ℝ} {f : ℕ → X → ℝ} {M : ℕ → ℕ → ℝ} (h : ∀ i j, HI (fun x => V x*(f i x*f j x)) (M i j)) (n a b) :
    HI (fun x => V x*(fc n a f x*fc n b f x)) (BB n M a b) :=
  (HI.sum _ fun i _ => HI.sum _ fun j _ => (h i j).cm _).cg (fun x => by rw [fc,fc,sum_mul_sum]; simp only [mul_sum]; congr! 2; ring) rfl
lemma bsym {V : Space → ℝ} {f g : Space → ℝ} {a b} (h : HI (fun x => V x*(f x*g x)) a) (k : HI (fun x => V x*(g x*f x)) b) : a=b := h.2.symm.trans (by simpa only [mul_comm] using k.2)
lemma SPI (i j) : HI (fun x => 1*(ug i x*ug j x)) (SP i j) := ((gaI (uap i j) (PR i j)).cm _).cg (fun x => by rw [ugm,one_mul]) rfl
def orb (a : ℕ) := fc un (CO a) ug
lemma orth (p : ∀ j<29, 0<NN j) {a b} (ha : a<29) (hb : b<29) : HI (fun x => orb a x*orb b x) (if a=b then 1 else 0) := by
  have I := bil (M:=OO) (fun a b => bil SPI un (ud a) (ud b)) 29
  --> I : ∀ (a b : ℕ → ℝ), HI (fun x => 1 * (fc 29 a (fun a => fc un (ud a) ug) x * fc 29 b (fun a => fc un (ud a) ug) x)) (BB 29 OO a b)
  have S (x y) := bsym (I x y) (I y x)
  --> S : ∀ (x y : ℕ → ℝ), BB 29 OO x y = BB 29 OO y x
  have O (k) : k<29 → ∀ j<k, BB 29 OO (LL k) (LL j)=0 := by
    induction k using Nat.strong_induction_on with | _ k ih =>
    --> ih : ∀ m < k, m < 29 → ∀ j < m, BB 29 OO (LL m) (LL j) = 0
    intro hk j hj
    --> hk : k < 29;  j : ℕ;  hj : j < k
    have e (i) : LL k i=de k i-∑ j∈range k, BB 29 OO (de k) (LL j)/NN j*LL j i := by rw [LL]; /-> ⊢ de k i - ∑ j ∈ range k, ((∑ a ∈ range 29, ∑ b ∈ range 29, de k a * LL j b * OO a b) / ∑ a ∈ range 29, ∑ b ∈ range 29, LL j a * LL j b * OO a b) * LL j i = … -/ rfl
    have l (c : ℕ → ℝ) (y) : BB 29 OO (fun i => de k i-∑ j∈range k, c j*LL j i) y=BB 29 OO (de k) y-∑ j∈range k, c j*BB 29 OO (LL j) y := by
      simp only [BB,sub_mul,sum_sub_distrib,sum_mul,mul_sum,sum_comm (s:=range 29) (t:=range k),mul_assoc]
    rw [funext e,l,sum_eq_single_of_mem j (mem_range.2 hj) fun m hm n => ?_]
    --> ⊢ BB 29 OO (de k) (LL j) - BB 29 OO (de k) (LL j) / NN j * BB 29 OO (LL j) (LL j) = 0
    · exact sub_eq_zero.2 (div_mul_cancel₀ _ (p j (by omega)).ne').symm
    --> m : ℕ;  hm : m ∈ range k;  n : m ≠ j  ⊢ BB 29 OO (de k) (LL m) / NN m * BB 29 OO (LL m) (LL j) = 0
    have := mem_range.1 hm
    --> this : m < k
    rcases n.lt_or_gt with n|n
    --> n : m < j
    · rw [S (LL m),ih j hj (by omega) m n,mul_zero]
    --> n : j < m
    · rw [ih m this (by omega) j n,mul_zero]
  have e (a x) : orb a x=fc 29 (LL a) (fun m => fc un (ud m) ug) x/√(NN a) := by
    simp only [orb,fc,CO,sum_div,sum_mul,mul_sum]; rw [sum_comm]; congr! 2; /-> ha : a✝² < 29;  a✝¹ : x✝¹ ∈ range 29;  a✝ : x✝ ∈ range un  ⊢ LL a x✝¹ * ud x✝¹ x✝ / √(NN a) * ug x✝ x = LL a x✝¹ * (ud x✝¹ x✝ * ug x✝ x) / √(NN a) -/ ring
  refine ((I (LL a) (LL b)).cm (√(NN a)*√(NN b))⁻¹).cg (fun x => by rw [e,e]; ring) ?_
  --> ⊢ (√(NN a) * √(NN b))⁻¹ * BB 29 OO (LL a) (LL b) = if a = b then 1 else 0
  rcases lt_trichotomy a b with h|rfl|h
  --> h : a < b
  · rw [S,O b hb a h]; /-> ⊢ (√(NN a) * √(NN b))⁻¹ * 0 = if a = b then 1 else 0 -/ simp [h.ne]
  --> hb : a < 29  ⊢ (√(NN a) * √(NN a))⁻¹ * BB 29 OO (LL a) (LL a) = if a = a then 1 else 0
  · rw [Real.mul_self_sqrt (p a ha).le,if_pos rfl]; /-> ⊢ (NN a)⁻¹ * BB 29 OO (LL a) (LL a) = 1 -/ exact inv_mul_cancel₀ (p a ha).ne'
  --> h : b < a
  · rw [O a ha b h]; simp [h.ne']
lemma tri (n) {F : ℕ → ℕ → ℝ} (h : ∀ i j, F i j=F j i) : ∑ i∈range n, ∑ j∈range n, F i j=∑ i∈range n, ∑ j∈range (i+1), tw i j*F i j := by
  induction n with
  | zero => simp
  | succ n k =>
    rw [sum_range_succ _ n,sum_range_succ (fun i => ∑ j∈range (i+1), _) n,← k]; simp only [sum_range_succ _ n,sum_add_distrib,h _ n]
    rw [sum_congr rfl fun j m => show tw n j*F n j=2*F n j by simp [tw,(mem_range.1 m).ne'],← mul_sum]; simp [tw]; ring
lemma DDs (i j) : DD i j=DD j i := by simp only [DD,mul_comm]
lemma trB (M) : ∑ a∈range 29, BB un M (CO a) (CO a)=∑ i∈range un, ∑ j∈range un, DD i j*M i j := by
  simp only [BB,DD,sum_mul,sum_comm (s:=range 29) (t:=range un)]
def K4 (a b c d : ℕ) := BB un (fun i j => BB un (ERI i j) (CO c) (CO d)) (CO a) (CO b)
lemma twob : ∑ a∈range 29, ∑ b∈range 29, (2*K4 a a b b-K4 a b b a)≤∑ i∈range un, ∑ k∈range (i+1), tw i k*∑ j∈range (i+1), ∑ l∈range (k+1), er i j k l := by
  have s1 (i j k l) : ERI i j k l=ERI k l i j := by rw [ERI,ERI,d2c,add_comm]; /-> ⊢ SP i j * SP k l * Cl (Pv k l + Pv i j) (d2 (PR k l) (PR i j)) = SP k l * SP i j * Cl (Pv k l + Pv i j) (d2 (PR k l) (PR i j)) -/ ring
  have s2 (i j k l) : ERI i j k l=ERI j i k l := (eriI i j k l).2.symm.trans (by simpa only [mul_comm (ug j _) (ug i _)] using (eriI j i k l).2)
  have s3 (i j k l) : ERI i j k l=ERI i j l k := by rw [s1,s2,s1]
  let F (i j k l) := (2*DD i j*DD k l-DD i l/2*DD j k-DD i k/2*DD j l)*ERI i j k l
  calc _=∑ i∈range un, ∑ j∈range un, ∑ k∈range un, ∑ l∈range un, (2*(DD i j*DD k l)-DD i l*DD j k)*ERI i j k l := by
        simp only [DD,sum_mul_sum]; simp only [K4,BB,mul_sum,← sum_sub_distrib,sum_mul,sum_comm (s:=range 29) (t:=range un)]
        iterate 6 refine sum_congr rfl fun _ _ => ?_
        --> x✝¹¹ : ℕ;  x✝¹⁰ : x✝¹¹ ∈ range un;  x✝⁹ : ℕ;  x✝⁸ : x✝⁹ ∈ range un;  x✝⁷ : ℕ;  x✝⁶ : x✝⁷ ∈ range un
        --> x✝⁵ : ℕ;  x✝⁴ : x✝⁵ ∈ range un;  x✝³ : ℕ;  x✝² : x✝³ ∈ range 29;  x✝¹ : ℕ;  x✝ : x✝¹ ∈ range 29
        --> ⊢ 2 * (CO x✝³ x✝¹¹ * CO x✝³ x✝⁹ * (CO x✝¹ x✝⁷ * CO x✝¹ x✝⁵ * ERI x✝¹¹ x✝⁹ x✝⁷ x✝⁵)) - CO x✝³ x✝¹¹ * CO x✝¹ x✝⁹ * (CO x✝¹ x✝⁷ * CO x✝³ x✝⁵ * ERI x✝¹¹ x✝⁹ x✝⁷ x✝⁵) = (2 * (CO x✝³ x✝¹¹ * CO x✝³ x✝⁹ * (CO x✝¹ x✝⁷ * CO x✝¹ x✝⁵)) - CO x✝³ x✝¹¹ * CO x✝³ x✝⁵ * (CO x✝¹ x✝⁹ * CO x✝¹ x✝⁷)) * ERI x✝¹¹ x✝⁹ x✝⁷ x✝⁵
        ring
    _=∑ i∈range un, ∑ j∈range un, ∑ k∈range un, ∑ l∈range un, F i j k l := by
        refine sum_congr rfl fun i _ => sum_congr rfl fun j _ => mul_left_cancel₀ two_ne_zero ?_
        --> i : ℕ;  x✝¹ : i ∈ range un;  j : ℕ;  x✝ : j ∈ range un
        --> ⊢ 2 * ∑ k ∈ range un, ∑ l ∈ range un, (2 * (DD i j * DD k l) - DD i l * DD j k) * ERI i j k l = 2 * ∑ k ∈ range un, ∑ l ∈ range un, F i j k l
        rw [two_mul]; nth_rw 1 [sum_comm]; simp only [← sum_add_distrib,mul_sum]
        --> ⊢ ∑ x ∈ range un, ∑ x_1 ∈ range un, ((2 * (DD i j * DD x_1 x) - DD i x * DD j x_1) * ERI i j x_1 x + (2 * (DD i j * DD x x_1) - DD i x_1 * DD j x) * ERI i j x x_1) = ∑ x ∈ range un, ∑ i_1 ∈ range un, 2 * F i j x i_1
        refine sum_congr rfl fun k _ => sum_congr rfl fun l _ => ?_; simp only [F,s3 i j l k,DDs l k]; /-> k : ℕ;  x✝¹ : k ∈ range un;  l : ℕ;  x✝ : l ∈ range un  ⊢ (2 * (DD i j * DD k l) - DD i k * DD j l) * ERI i j k l + (2 * (DD i j * DD k l) - DD i l * DD j k) * ERI i j k l = 2 * ((2 * DD i j * DD k l - DD i l / 2 * DD j k - DD i k / 2 * DD j l) * ERI i j k l) -/ ring
    _=∑ i∈range un, ∑ k∈range un, ∑ j∈range (i+1), ∑ l∈range (k+1), tw i j*(tw k l*F i j k l) := by
        rw [tri un fun i j => sum_congr rfl fun k _ => sum_congr rfl fun l _ => by simp only [F,s2 j i,DDs j i]; /-> i j k : ℕ;  x✝¹ : k ∈ range un;  l : ℕ;  x✝ : l ∈ range un  ⊢ (2 * DD i j * DD k l - DD i l / 2 * DD j k - DD i k / 2 * DD j l) * ERI i j k l = (2 * DD i j * DD k l - DD j l / 2 * DD i k - DD j k / 2 * DD i l) * ERI i j k l -/ ring]
        --> ⊢ ∑ i ∈ range un, ∑ j ∈ range (i + 1), tw i j * … = …
        refine sum_congr rfl fun i _ => ?_; rw [sum_comm]; refine sum_congr rfl fun j _ => ?_
        --> i : ℕ;  x✝¹ : i ∈ range un;  j : ℕ;  x✝ : j ∈ range (i + 1)
        --> ⊢ … = ∑ x ∈ range un, ∑ l ∈ range (x + 1), tw i j * (tw x l * F i j x l)
        rw [tri un fun k l => by simp only [F,s3 i j l k,DDs l k]; ring]; /-> ⊢ tw i j * ∑ i_1 ∈ range un, ∑ j_1 ∈ range (i_1 + 1), tw i_1 j_1 * F i j i_1 j_1 = … -/ simp only [mul_sum]
    _≤_ := by
        rw [tri un fun i k => by rw [sum_comm]; /-> i k : ℕ  ⊢ ∑ y ∈ range (k + 1), ∑ x ∈ range (i + 1), tw i x * (tw k y * F i x k y) = ∑ j ∈ range (k + 1), ∑ l ∈ range (i + 1), tw k j * (tw i l * F k j i l) -/ exact sum_congr rfl fun l _ => sum_congr rfl fun j _ => by simp only [F,s1 k l i j,DDs k j,DDs l i,DDs k i,DDs l j]; /-> l : ℕ;  x✝¹ : l ∈ range (k + 1);  j : ℕ;  x✝ : j ∈ range (i + 1)  ⊢ tw i j * (tw k l * ((2 * DD i j * DD k l - DD i l / 2 * DD j k - DD i k / 2 * DD j l) * ERI i j k l)) = tw k l * (tw i j * ((2 * DD k l * DD i j - DD j k / 2 * DD i l - DD i k / 2 * DD j l) * ERI i j k l)) -/ ring]
        --> ⊢ ∑ i ∈ range un, ∑ j ∈ range (i + 1), tw i j * ∑ j_1 ∈ range (i + 1), ∑ l ∈ range (j + 1), tw i j_1 * (tw j l * F i j_1 j l) ≤ …
        refine sum_le_sum fun i _ => sum_le_sum fun k _ => mul_le_mul_of_nonneg_left (sum_le_sum fun j _ => sum_le_sum fun l _ => ?_) (by unfold tw; /-> i : ℕ;  x✝¹ : i ∈ range un;  k : ℕ;  x✝ : k ∈ range (i + 1)  ⊢ 0 ≤ ↑(if i = k then 1 else 2) -/ positivity)
        --> i : ℕ;  x✝³ : i ∈ range un;  k : ℕ;  x✝² : k ∈ range (i + 1);  j : ℕ;  x✝¹ : j ∈ range (i + 1);  l : ℕ
        --> x✝ : l ∈ range (k + 1)  ⊢ tw i j * (tw k l * F i j k l) ≤ er i j k l
        unfold er; extract_lets c v
        --> c v : ℝ
        --> ⊢ tw i j * (tw k l * F i j k l) ≤ if c * c < 1e-20 * v then 2e-10 else c * cl v (dd (Px i j) (Py i j) (Pz i j) (Px k l) (Py k l) (Pz k l))
        have p : 0<v := add_pos (Pvp _ _) (Pvp _ _)
        refine le_trans (b:=c*Cl v (d2 (PR i j) (PR k l))) (le_of_eq (by simp only [c,v,F,PW,D2,DH,ERI]; ring)) ?_
        --> ⊢ c * Cl v (d2 (PR i j) (PR k l)) ≤ …
        clear_value c v; split_ifs with h
        --> h : c * c < 1e-20 * v  ⊢ c * Cl v (d2 (PR i j) (PR k l)) ≤ 2e-10
        · have : |c|≤0.0000000001*√v := abs_le_of_sq_le_sq (by rw [mul_pow,Real.sq_sqrt p.le]; linarith) (by positivity)
          grw [le_abs_self (c*_),abs_mul,this,Clbd p (d2p ..)]; apply le_of_eq; field_simp; /-> ⊢ 1e-10 * 2 = 2e-10 -/ norm_num
        --> h : ¬c * c < 1e-20 * v
        --> ⊢ c * Cl v (d2 (PR i j) (PR k l)) ≤ c * cl v (dd (Px i j) (Py i j) (Pz i j) (Px k l) (Py k l) (Pz k l))
        · rw [cle p]; /-> ⊢ c * Cl v (d2 (PR i j) (PR k l)) ≤ c * Cl v (dd (Px i j) (Py i j) (Pz i j) (Px k l) (Py k l) (Pz k l)) -/ rfl
lemma s58 (f : ℕ → Prop → ℝ) : ∑ a : Fin 58, f (a.1%29) (a.1<29)=∑ a∈range 29, (f a True+f a False) := by
  rw [← sum_range fun a => f (a%29) (a<29),sum_range_add _ 29 29,← sum_add_distrib]
  --> ⊢ ∑ x ∈ range 29, (f (x % 29) (x < 29) + f ((29 + x) % 29) (29 + x < 29)) = …
  exact sum_congr rfl fun a m => by simp [mem_range.1 m,Nat.mod_eq_of_lt (mem_range.1 m)]
lemma upperB (p : ∀ j<29, 0<NN j) (B : BddBelow (ES 58 29 fun X => coulomb nuclei X+en)) : sInf (ES 58 29 fun X => coulomb nuclei X+en)≤upper := by
  have K (a b c d) : HI (fun p : Space×Space => orb a p.1*orb b p.1*(orb c p.2*orb d p.2*(1/‖p.1-p.2‖))) (K4 a b c d) :=
    (bil (V:=fun p : Space×Space => orb c p.2*orb d p.2*(1/‖p.1-p.2‖)) (f:=fun i p => ug i p.1) (fun i j => (bil (V:=fun p : Space×Space => ug i p.1*ug j p.1*(1/‖p.1-p.2‖)) (f:=fun i p => ug i p.2) (fun k l => (eriI i j k l).cg (fun _ => by ring) rfl) un (CO c) (CO d)).cg (fun _ => by simp only [orb,fc]; ring) rfl) un (CO a) (CO b)).cg (fun _ => mul_comm _ _) rfl
  refine (slater (n:=56) (φ:=fun a => orb (a.1%29)) (L:=LAM) (L':=LAM') (f:=fun k a => fc un (CO (a.1%29)) (ug' k)) (fun a b h => (orth p (by omega) (by omega)).cg (fun _ => rfl) (if_congr (by omega) rfl rfl)) (by unfold LAM; fun_prop) (fun k => PD.sum fun m => (pd_ga _ _ _).cm _) (fun a => by unfold orb fc ug; fun_prop) (fun k a => PD.sum (s:=range un) fun i => (pd_ga k (ua i) (UR i)).cm (CO (a.1%29) i)) (fun k a b => bil (tkI k) un _ _) (fun a b => bil hvI un _ _) (fun a b c d => K _ _ _ _) B).trans ?_
  --> ⊢ en + ∑ a, (∑ k, 1 / 2 * BB un (tk k) (CO (↑a % 29)) (CO (↑a % 29)) + BB un hv (CO (↑a % 29)) (CO (↑a % 29)) + ∑ b, 1 / 2 * (K4 (↑a % 29) (↑a % 29) (↑b % 29) (↑b % 29) - if ↑a < 29 ↔ ↑b < 29 then K4 (↑a % 29) (↑b % 29) (↑b % 29) (↑a % 29) else 0)) ≤ upper
  have e (i j) : hk i j=(tk 0 i j+tk 1 i j+tk 2 i j)/2 := by simp only [hk,tk,PR,UR,co0,co1,co2]; /-> ⊢ 2 * ua i * ua j * SP i j * ((Px i j - ux i) * (Px i j - ux j) + (Py i j - uy i) * (Py i j - uy j) + (Pz i j - uz i) * (Pz i j - uz j) + 1.5 * Pv i j) = (4 * ua i * ua j * SP i j * ((Px i j - ux i) * (Px i j - ux j) + Pv i j / 2) + 4 * ua i * ua j * SP i j * ((Py i j - uy i) * (Py i j - uy j) + Pv i j / 2) + 4 * ua i * ua j * SP i j * ((Pz i j - uz i) * (Pz i j - uz j) + Pv i j / 2)) / 2 -/ ring
  rw [upper,← tri un fun i j => by rw [e,e,DDs,bsym (hvI i j) (hvI j i)]; simp only [fun k => bsym (tkI k i j) (tkI k j i)],← trB]
  --> ⊢ … ≤ en + 2 * ∑ a ∈ range 29, BB un (fun i j => hk i j + hv i j) (CO a) (CO a) + ∑ i ∈ range un, ∑ k ∈ range (i + 1), tw i k * ∑ j ∈ range (i + 1), ∑ l ∈ range (k + 1), er i j k l
  grw [← twob]; rw [add_assoc,mul_sum,← sum_add_distrib]; refine add_le_add le_rfl (le_of_eq ?_)
  --> ⊢ … = ∑ x ∈ range 29, (2 * BB un (fun i j => hk i j + hv i j) (CO x) (CO x) + ∑ b ∈ range 29, (2 * K4 x x b b - K4 x b b x))
  classical
  have t (a) (P : Prop) [Decidable P] : ∑ b : Fin 58, 1/2*(K4 a a (b.1%29) (b.1%29)-if P ↔ b.1<29 then K4 a (b.1%29) (b.1%29) a else 0)=(∑ b∈range 29, (2*K4 a a b b-K4 a b b a))/2 := by
    refine Eq.trans (by congr!) ((s58 fun b Q => 1/2*(K4 a a b b-if P ↔ Q then K4 a b b a else 0)).trans ?_)
    --> ⊢ ∑ a_1 ∈ range 29, (1 / 2 * (K4 a a a_1 a_1 - if P ↔ True then K4 a a_1 a_1 a else 0) + 1 / 2 * (K4 a a a_1 a_1 - if P ↔ False then K4 a a_1 a_1 a else 0)) = …
    rw [sum_div]; refine sum_congr rfl fun b _ => ?_; /-> b : ℕ;  x✝ : b ∈ range 29  ⊢ 1 / 2 * (K4 a a b b - if P ↔ True then K4 a b b a else 0) + 1 / 2 * (K4 a a b b - if P ↔ False then K4 a b b a else 0) = (2 * K4 a a b b - K4 a b b a) / 2 -/ by_cases h : P <;> simp [h] <;> ring
  simp only [t]
  --> ⊢ ∑ x, (∑ k, 1 / 2 * BB un (tk k) (CO (↑x % 29)) (CO (↑x % 29)) + BB un hv (CO (↑x % 29)) (CO (↑x % 29)) + (∑ b ∈ range 29, (2 * K4 (↑x % 29) (↑x % 29) b b - K4 (↑x % 29) b b (↑x % 29))) / 2) = …
  refine (s58 fun a _ => ∑ k, 1/2*BB un (tk k) (CO a) (CO a)+BB un hv (CO a) (CO a)+(∑ b∈range 29, (2*K4 a a b b-K4 a b b a))/2).trans (sum_congr rfl fun a _ => ?_)
  --> a : ℕ;  x✝ : a ∈ range 29
  --> ⊢ ∑ k, 1 / 2 * BB un (tk k) (CO a) (CO a) + BB un hv (CO a) (CO a) + (∑ b ∈ range 29, (2 * K4 a a b b - K4 a b b a)) / 2 + (∑ k, 1 / 2 * BB un (tk k) (CO a) (CO a) + BB un hv (CO a) (CO a) + (∑ b ∈ range 29, (2 * K4 a a b b - K4 a b b a)) / 2) = 2 * BB un (fun i j => hk i j + hv i j) (CO a) (CO a) + ∑ b ∈ range 29, (2 * K4 a a b b - K4 a b b a)
  simp only [Fin.sum_univ_three,BB,e,mul_add,← mul_div_assoc,sum_add_distrib,← sum_div]; ring
open Numerics
def vP (i : ℕ) : Pr := ⟨va i,V3 (vx i) (vy i) (vz i),Real.exp_pos _⟩
def sP (i : ℕ) : Pr := ⟨sa i,V3 (sx i) (sy i) (sz i),Real.exp_pos _⟩
def tP (i : ℕ) : Pr := ⟨ta i,V3 (tx i) (ty i) (tz i),Real.exp_pos _⟩
def wP (i : ℕ) : Pr := ⟨wa i,V3 (wx i) (wy i) (wz i),Real.exp_pos _⟩
def bP (i : ℕ) : Pr := ⟨ba i,V3 (bx i) («by» i) (bz i),Real.exp_pos _⟩
def gP (i : ℕ) : Pr := ⟨gA i,V3 (gx i) (gy i) (gz i),Real.exp_pos _⟩
abbrev vV := pot vn vc vP
abbrev vM := mu (potT vn vc vP)
abbrev sV := pot sn sc sP
abbrev sM := mu (potT sn sc sP)
abbrev tV := pot tn tc tP
abbrev tM := mu (potT tn tc tP)
abbrev wV := pot wn wc wP
abbrev wM := mu (potT wn wc wP)
lemma cap (i) : 0<ca i := by unfold ca; /-> ⊢ 0 < if i < gn then gA i else if i < gn + vn then va (i - gn) else sa (i - (gn + vn)) -/ split_ifs <;> exact Real.exp_pos _
def cG' (i : ℕ) (X Y Z : ℝ) := Real.exp (-ca i*dd X Y Z (cx i) (cy i) (cz i))
lemma lowle (i) {X Y Z x y z h : ℝ} (a : |X-x|≤h) (b : |Y-y|≤h) (c : |Z-z|≤h) : low i x y z h≤dd X Y Z (cx i) (cy i) (cz i) := by
  have k {X x : ℝ} (c) (a : |X-x|≤h) : max (|x-c|-h) 0^2≤(X-c)^2 := by
    rw [← sq_abs (X-c)]; gcongr; /-> ⊢ max (|x - c| - h) 0 ≤ |X - c| -/ exact max_le (by linarith [abs_sub_le x X c,abs_sub_comm x X]) (abs_nonneg _)
  exact add_le_add_three (k _ a) (k _ b) (k _ c)
lemma farle {i X Y Z l} (c : ℝ) (h : l≤dd X Y Z (cx i) (cy i) (cz i)) : c*cG' i X Y Z≤ max c 0*Real.exp (-ca i*l) :=
  mul_le_mul (le_max_left ..) (Real.exp_le_exp.2 (by nlinarith [cap i])) (Real.exp_pos _).le (le_max_right ..)
lemma tang (s t : ℝ) : Real.exp s*(1+(t-s))≤Real.exp t := by
  grw [add_comm,Real.add_one_le_exp,← Real.exp_add]; simp
lemma cellle (m o n) {X Y Z x y z h : ℝ} (a : |X-x|≤h) (b : |Y-y|≤h) (c : |Z-z|≤h) : ∑ j∈range n, cf m (ix (o+j))*cG' (ix (o+j)) X Y Z≤cell m o n x y z h := by
  have s {t : ℝ} (a : |t|≤h) : t^2≤h^2 := by rw [← sq_abs]; /-> ⊢ |t| ^ 2 ≤ h ^ 2 -/ gcongr
  have l {t : ℝ} (a : |t|≤h) (u) : t*u≤h*|u| := by grw [← a,← abs_mul,← le_abs_self]
  obtain ⟨D,hD⟩ : ∃ D, D=(X-x)^2+(Y-y)^2+(Z-z)^2 := ⟨_,rfl⟩
  have D0 : 0≤D := by rw [hD]; /-> ⊢ 0 ≤ (X - x) ^ 2 + (Y - y) ^ 2 + (Z - z) ^ 2 -/ positivity
  have D1 : D≤3*h^2 := by linarith [s a,s b,s c]
  unfold cell; extract_lets e
  --> e : ℕ → ℝ
  --> ⊢ … ≤ (∑ j ∈ range n, if cf m (ix (o + j)) < 0 then e j / ca (ix (o + j)) else top (cf m (ix (o + j))) (e j) (ix (o + j)) x y z h) + 2 * h * (|∑ j ∈ range n, e j * (x - cx (ix (o + j)))| + |∑ j ∈ range n, e j * (y - cy (ix (o + j)))| + |∑ j ∈ range n, e j * (z - cz (ix (o + j)))|) + 3 * h ^ 2 * max (-∑ j ∈ range n, e j) 0
  have T (j) : cf m (ix (o+j))*cG' (ix (o+j)) X Y Z≤(if cf m (ix (o+j))<0 then e j/ca (ix (o+j)) else top (cf m (ix (o+j))) (e j) (ix (o+j)) x y z h)
      -(2*(X-x)*(e j*(x-cx (ix (o+j))))+2*(Y-y)*(e j*(y-cy (ix (o+j))))+2*(Z-z)*(e j*(z-cz (ix (o+j))))+D*e j) := by
    have he : e j=_ := (by simp only [e] : e j=cf m (ix (o+j))*ca (ix (o+j))*Real.exp (-ca (ix (o+j))*dd x y z (cx (ix (o+j))) (cy (ix (o+j))) (cz (ix (o+j)))))
    --> he : e j = cf m (ix (o + j)) * ca (ix (o + j)) * Real.exp (-ca (ix (o + j)) * dd x y z (cx (ix (o + j))) (cy (ix (o + j))) (cz (ix (o + j))))
    generalize e j=E at he ⊢; generalize ix (o+j)=i at he ⊢; generalize cf m i=C at he ⊢
    --> E : ℝ;  i : ℕ;  C : ℝ;  he : E = C * ca i * Real.exp (-ca i * dd x y z (cx i) (cy i) (cz i))
    --> ⊢ C * cG' i X Y Z ≤ (if C < 0 then E / ca i else top C E i x y z h) - (2 * (X - x) * (E * (x - cx i)) + 2 * (Y - y) * (E * (y - cy i)) + 2 * (Z - z) * (E * (z - cz i)) + D * E)
    have lo := lowle i a b c
    --> lo : low i x y z h ≤ dd X Y Z (cx i) (cy i) (cz i)
    have hu : dd X Y Z (cx i) (cy i) (cz i)=dd x y z (cx i) (cy i) (cz i)+2*(X-x)*(x-cx i)+2*(Y-y)*(y-cy i)+2*(Z-z)*(z-cz i)+D := by simp only [dd,hD]; /-> ⊢ (X - cx i) ^ 2 + (Y - cy i) ^ 2 + (Z - cz i) ^ 2 = (x - cx i) ^ 2 + (y - cy i) ^ 2 + (z - cz i) ^ 2 + 2 * (X - x) * (x - cx i) + 2 * (Y - y) * (y - cy i) + 2 * (Z - z) * (z - cz i) + ((X - x) ^ 2 + (Y - y) ^ 2 + (Z - z) ^ 2) -/ ring
    simp only [cG',top]
    generalize dd X Y Z (cx i) (cy i) (cz i)=U at *; generalize dd x y z (cx i) (cy i) (cz i)=u at *
    --> U : ℝ;  lo : low i x y z h ≤ U;  u : ℝ;  he : E = C * ca i * Real.exp (-ca i * u)
    --> hu : U = u + 2 * (X - x) * (x - cx i) + 2 * (Y - y) * (y - cy i) + 2 * (Z - z) * (z - cz i) + D
    --> ⊢ C * Real.exp (-ca i * U) ≤ (if C < 0 then E / ca i else max (C * Real.exp (-ca i * low i x y z h) + E * (low i x y z h - u)) (C * Real.exp (-ca i * (u + h * (2 * (|x - cx i| + |y - cy i| + |z - cz i|) + 3 * h))) + E * (u + h * (2 * (|x - cx i| + |y - cy i| + |z - cz i|) + 3 * h) - u))) - …
    rw [show 2*(X-x)*(E*(x-cx i))+2*(Y-y)*(E*(y-cy i))+2*(Z-z)*(E*(z-cz i))+D*E=E*(U-u) by rw [hu]; /-> ⊢ … = E * (u + 2 * (X - x) * (x - cx i) + 2 * (Y - y) * (y - cy i) + 2 * (Z - z) * (z - cz i) + D - u) -/ ring]
    --> ⊢ C * Real.exp (-ca i * U) ≤ … - E * (U - u)
    split_ifs with p
    --> p : C < 0  ⊢ C * Real.exp (-ca i * U) ≤ E / ca i - E * (U - u)
    · refine (mul_le_mul_of_nonpos_left (tang (-ca i*u) _) p.le).trans_eq ?_; have := cap i; rw [he]; field_simp; /-> this : 0 < ca i  ⊢ C * (1 + ca i * (-U - -u)) = C * (1 - ca i * (U - u)) -/ ring
    --> p : ¬C < 0  ⊢ C * Real.exp (-ca i * U) ≤ … - E * (U - u)
    have hi : U≤u+h*(2*(|x-cx i|+|y-cy i|+|z-cz i|)+3*h) := by linarith [l a (x-cx i),l b (y-cy i),l c (z-cz i)]
    have t (w) := mul_le_mul_of_nonneg_left (tang (-ca i*U) (-ca i*w)) (not_lt.1 p)
    --> t : ∀ (w : ℝ), C * (Real.exp (-ca i * U) * (1 + (-ca i * w - -ca i * U))) ≤ C * Real.exp (-ca i * w)
    rw [le_sub_iff_add_le]; generalize u+h*_=r at *
    --> r : ℝ;  hi : U ≤ r
    --> ⊢ C * Real.exp (-ca i * U) + E * (U - u) ≤ max … (C * Real.exp (-ca i * r) + E * (r - u))
    rcases le_total 0 (E-C*ca i*Real.exp (-ca i*U)) with q|q
    --> q : 0 ≤ E - C * ca i * Real.exp (-ca i * U)
    · exact le_max_of_le_right (by linear_combination t r+mul_le_mul_of_nonneg_left hi q)
    --> q : E - C * ca i * Real.exp (-ca i * U) ≤ 0
    · exact le_max_of_le_left (by linear_combination t (low i x y z h)+mul_le_mul_of_nonpos_left lo q)
  refine (sum_le_sum fun j _ => T j).trans ?_
  --> ⊢ ∑ i ∈ range n, ((if cf m (ix (o + i)) < 0 then e i / ca (ix (o + i)) else top (cf m (ix (o + i))) (e i) (ix (o + i)) x y z h) - (2 * (X - x) * (e i * (x - cx (ix (o + i)))) + 2 * (Y - y) * (e i * (y - cy (ix (o + i)))) + 2 * (Z - z) * (e i * (z - cz (ix (o + i)))) + D * e i)) ≤ …
  clear T; clear_value e; simp only [sum_sub_distrib,sum_add_distrib,← mul_sum]
  rw [abs_sub_comm] at a b c
  --> a : |x - X| ≤ h;  b : |y - Y| ≤ h;  c : |z - Z| ≤ h  ⊢ (long)
  have : D*-∑ j∈range n, e j≤3*h^2*max (-∑ j∈range n, e j) 0 := by grw [← D1,← le_max_left]
  linarith [l a (∑ j∈range n, e j*(x-cx (ix (o+j)))),l b (∑ j∈range n, e j*(y-cy (ix (o+j)))),l c (∑ j∈range n, e j*(z-cz (ix (o+j))))]
lemma okle {m o n B X Y Z} (d) : ∀ {x y z h : ℝ}, |X-x|≤h → |Y-y|≤h → |Z-z|≤h → ok d m o n B x y z h≠0 → ∑ j∈range n, cf m (ix (o+j))*cG' (ix (o+j)) X Y Z≤B := by
  induction d with
  --> ⊢ ∀ {x y z h : ℝ}, |X - x| ≤ h → |Y - y| ≤ h → |Z - z| ≤ h → ok 0 m o n B x y z h ≠ 0 → …
  | zero => intro x y z h _ _ _ k; rw [ok] at k; /-> x y z h : ℝ;  a✝² : |X - x| ≤ h;  a✝¹ : |Y - y| ≤ h;  a✝ : |Z - z| ≤ h;  k : (if 0 = 0 then 0 else if cell m o n x y z h < B then 1 else ∏ i ∈ range 2, ∏ j ∈ range 2, ∏ k ∈ range 2, ok (0 - 1) m o n B (x - h / 2 + ↑i * h) (y - h / 2 + ↑j * h) (z - h / 2 + ↑k * h) (h / 2)) ≠ 0 -/ simp at k
  | succ d ih =>
    --> ih : ∀ {x y z h : ℝ}, |X - x| ≤ h → |Y - y| ≤ h → |Z - z| ≤ h → ok d m o n B x y z h ≠ 0 → ∑ j ∈ range n, cf m (ix (o + j)) * cG' (ix (o + j)) X Y Z ≤ B
    --> ⊢ ∀ {x y z h : ℝ}, |X - x| ≤ h → |Y - y| ≤ h → |Z - z| ≤ h → ok (d + 1) m o n B x y z h ≠ 0 → …
    intro x y z h a b c k; rw [ok,if_neg (by omega)] at k
    --> x y z h : ℝ;  a : |X - x| ≤ h;  b : |Y - y| ≤ h;  c : |Z - z| ≤ h
    --> k : (if cell m o n x y z h < B then 1 else ∏ i ∈ range 2, ∏ j ∈ range 2, ∏ k ∈ range 2, ok (d + 1 - 1) m o n B (x - h / 2 + ↑i * h) (y - h / 2 + ↑j * h) (z - h / 2 + ↑k * h) (h / 2)) ≠ 0
    split_ifs at k with p; /-> p : cell m o n x y z h < B;  k : 1 ≠ 0 -/ exact (cellle m o n a b c).trans p.le
    --> p : ¬cell m o n x y z h < B
    --> k : ∏ i ∈ range 2, ∏ j ∈ range 2, ∏ k ∈ range 2, ok (d + 1 - 1) m o n B (x - h / 2 + ↑i * h) (y - h / 2 + ↑j * h) (z - h / 2 + ↑k * h) (h / 2) ≠ 0
    have s {X x : ℝ} (a : |X-x|≤h) : ∃ i∈range 2, |X-(x-h/2+(i:ℕ)*h)|≤h/2 := by
      simp only [abs_le] at a ⊢; rcases le_total X x with l|l
      --> a : -h ≤ X - x ∧ X - x ≤ h;  l : X ≤ x
      --> ⊢ ∃ i ∈ range 2, -(h / 2) ≤ X - (x - h / 2 + ↑i * h) ∧ X - (x - h / 2 + ↑i * h) ≤ h / 2
      · exact ⟨0,by simp,by push_cast; /-> ⊢ -(h / 2) ≤ X - (x - h / 2 + 0 * h) ∧ X - (x - h / 2 + 0 * h) ≤ h / 2 -/ constructor <;> linarith⟩
      --> a : -h ≤ X - x ∧ X - x ≤ h;  l : x ≤ X
      --> ⊢ ∃ i ∈ range 2, -(h / 2) ≤ X - (x - h / 2 + ↑i * h) ∧ X - (x - h / 2 + ↑i * h) ≤ h / 2
      · exact ⟨1,by simp,by push_cast; /-> ⊢ -(h / 2) ≤ X - (x - h / 2 + 1 * h) ∧ X - (x - h / 2 + 1 * h) ≤ h / 2 -/ constructor <;> linarith⟩
    obtain ⟨i,i1,a⟩ := s a; obtain ⟨j,j1,b⟩ := s b; obtain ⟨l,l1,c⟩ := s c
    --> i : ℕ;  i1 : i ∈ range 2;  a : |X - (x - h / 2 + ↑i * h)| ≤ h / 2;  j : ℕ;  j1 : j ∈ range 2
    --> b : |Y - (y - h / 2 + ↑j * h)| ≤ h / 2;  l : ℕ;  l1 : l ∈ range 2
    --> c : |Z - (z - h / 2 + ↑l * h)| ≤ h / 2
    simp only [prod_ne_zero_iff] at k; /-> k : ∀ a ∈ range 2, ∀ a_2 ∈ range 2, ∀ a_4 ∈ range 2, ok (d + 1 - 1) m o n B (x - h / 2 + ↑a * h) (y - h / 2 + ↑a_2 * h) (z - h / 2 + ↑a_4 * h) (h / 2) ≠ 0 -/ exact ih a b c (k i i1 j j1 l l1)
lemma cover (F : Facts) (m) (hm : m<2) (X Y Z) : ∑ i∈range cn, cf m i*cG' i X Y Z≤Numerics.lim m := by
  obtain ⟨o,k⟩ := F.2.2.1 m hm
  --> o : ∑ i ∈ range cn, max (cf m i) 0 * Real.exp (-ca i * max (12 - max |cx i| (max |cy i| |cz i|)) 0 ^ 2) ≤ lim m
  --> k : ∀ i < 576, ∀ k < 24, blk m (lo m (i / 24) (i % 24) k) (ln m (i / 24) (i % 24) k) (lim m) (↑(i / 24) - 11.5) (↑(i % 24) - 11.5) (↑k - 11.5) ≠ 0
  rcases cn.eq_zero_or_pos with z|z; /-> z : cn = 0 -/ simpa [z] using o
  --> z : cn > 0
  by_cases h : |X|<12 ∧ |Y|<12 ∧ |Z|<12
  --> h : |X| < 12 ∧ |Y| < 12 ∧ |Z| < 12
  · have s {X : ℝ} (a : |X|<12) : ∃ i : ℕ, i<24 ∧ |X-(i-11.5)|≤0.5 := by
      rw [abs_lt] at a; have p : 0≤X+12 := by linarith
      --> a : -12 < X ∧ X < 12
      exact ⟨⌊X+12⌋₊,(Nat.floor_lt p).2 (by push_cast; linarith),abs_le.2 ⟨by linarith [Nat.floor_le p],by linarith [Nat.lt_floor_add_one (X+12)]⟩⟩
    obtain ⟨i,i1,a⟩ := s h.1; obtain ⟨j,j1,b⟩ := s h.2.1; obtain ⟨l,l1,c⟩ := s h.2.2
    --> i : ℕ;  i1 : i < 24;  a : |X - (↑i - 11.5)| ≤ 0.5;  j : ℕ;  j1 : j < 24;  b : |Y - (↑j - 11.5)| ≤ 0.5
    --> l : ℕ;  l1 : l < 24;  c : |Z - (↑l - 11.5)| ≤ 0.5
    have k := k (24*i+j) (by omega) l l1
    --> k : blk m (lo m ((24 * i + j) / 24) ((24 * i + j) % 24) l) (ln m ((24 * i + j) / 24) ((24 * i + j) % 24) l) (lim m) (↑((24 * i + j) / 24) - 11.5) (↑((24 * i + j) % 24) - 11.5) (↑l - 11.5) ≠ 0
    rw [show (24*i+j)/24=i by omega,show (24*i+j)%24=j by omega,blk] at k
    --> k : ok 30 m (lo m i j l) (ln m i j l) (lim m - ∑ i_1 ∈ range cn, max ((1 - ↑(∑ j_1 ∈ range (ln m i j l), if ix (lo m i j l + j_1) = i_1 then 1 else 0)) * cf m i_1) 0 * Real.exp (-ca i_1 * low i_1 (↑i - 11.5) (↑j - 11.5) (↑l - 11.5) 0.5)) (↑i - 11.5) (↑j - 11.5) (↑l - 11.5) 0.5 ≠ 0
    have k := okle 30 a b c k
    --> k : ∑ j_1 ∈ range (ln m i j l), cf m (ix (lo m i j l + j_1)) * cG' (ix (lo m i j l + j_1)) X Y Z ≤ lim m - …
    refine le_trans (le_trans (le_of_eq ?_) (add_le_add le_rfl (sum_le_sum fun i _ => farle _ (lowle i a b c)))) (le_sub_iff_add_le.1 k)
    --> ⊢ … = ∑ j_1 ∈ range (ln m i j l), cf m (ix (lo m i j l + j_1)) * cG' (ix (lo m i j l + j_1)) X Y Z + ∑ i_1 ∈ range cn, (1 - ↑(∑ j_1 ∈ range (ln m i j l), if ix (lo m i j l + j_1) = i_1 then 1 else 0)) * cf m i_1 * cG' i_1 X Y Z
    simp only [Nat.cast_sum,sub_mul,sum_sub_distrib,one_mul,sum_mul]; rw [sum_comm]
    --> ⊢ … = … + (∑ x ∈ range cn, cf m x * cG' x X Y Z - ∑ y ∈ range (ln m i j l), ∑ x ∈ range cn, ↑(if ix (lo m i j l + y) = x then 1 else 0) * cf m x * cG' x X Y Z)
    have : ∀ t, ix t<cn := fun t => Nat.mod_lt _ z
    simp [this]
  --> h : ¬(|X| < 12 ∧ |Y| < 12 ∧ |Z| < 12)
  refine le_trans (sum_le_sum fun i _ => farle _ ?_) o
  --> i : ℕ;  x✝ : i ∈ range cn
  --> ⊢ max (12 - max |cx i| (max |cy i| |cz i|)) 0 ^ 2 ≤ dd X Y Z (cx i) (cy i) (cz i)
  have s {X c M : ℝ} (a : ¬|X|<12) (b : |c|≤M) : max (12-M) 0^2≤(X-c)^2 := by
    rw [← sq_abs (X-c)]; gcongr; /-> ⊢ max (12 - M) 0 ≤ |X - c| -/ exact max_le (by linarith [abs_sub_abs_le_abs_sub X c]) (abs_nonneg _)
  have := sq_nonneg (X-cx i); have := sq_nonneg (Y-cy i); have := sq_nonneg (Z-cz i)
  --> this✝¹ : 0 ≤ (X - cx i) ^ 2;  this✝ : 0 ≤ (Y - cy i) ^ 2;  this : 0 ≤ (Z - cz i) ^ 2
  simp only [not_and_or] at h; unfold dd; rcases h with h|h|h
  --> h : ¬|X| < 12
  --> ⊢ max (12 - max |cx i| (max |cy i| |cz i|)) 0 ^ 2 ≤ (X - cx i) ^ 2 + (Y - cy i) ^ 2 + (Z - cz i) ^ 2
  · exact (s (c:=cx i) h (by simp)).trans (by linarith)
  --> h : ¬|Y| < 12
  --> ⊢ max (12 - max |cx i| (max |cy i| |cz i|)) 0 ^ 2 ≤ (X - cx i) ^ 2 + (Y - cy i) ^ 2 + (Z - cz i) ^ 2
  · exact (s (c:=cy i) h (by simp)).trans (by linarith)
  --> h : ¬|Z| < 12
  --> ⊢ max (12 - max |cx i| (max |cy i| |cz i|)) 0 ^ 2 ≤ (X - cx i) ^ 2 + (Y - cy i) ^ 2 + (Z - cz i) ^ 2
  · exact (s (c:=cz i) h (by simp)).trans (by linarith)
lemma csplit (m x) : ∑ i∈range cn, cf m i*cG' i (co 0 x) (co 1 x) (co 2 x)=
    pot gn (fun i => if m=0 then gs i^2*vol (gP i).a/(gP i).a*Mu (gP i).a else -(gs i^2*vol (gP i).a/(gP i).a*Lam (gP i).a)) gP x+
    pot vn (fun i => if m=0 then 0 else vc i) vP x+pot sn (fun i => if m=0 then 0 else 2*sc i) sP x := by
  rw [cn,sum_range_add,sum_range_add]; refine congrArg₂ _ (congrArg₂ _ ?_ ?_) ?_ <;> refine sum_congr rfl fun i h => ?_ <;> rw [mem_range] at h <;>
    simp only [cf,cG',ca,cx,cy,cz,h,if_true,if_false,add_lt_add_iff_left,Nat.add_sub_cancel_left,show ¬gn+i<gn by omega,show ¬gn+vn+i<gn by omega,show ¬gn+vn+i<gn+vn by omega] <;> rfl
def gF := dbl fun i => gs i•(gP i).f
lemma crude2 (F : Facts) {f g} (G : Grad f g) : QQ vV f+2*QQ sV f≤th*TT g+e1*‖f‖^2+ss ng gF f := by
  have c (m h x) := (csplit m x).ge.trans (cover F m h _ _ _)
  --> c : ∀ m < 2, ∀ (x : Space), pot gn (fun i => if m = 0 then gs i ^ 2 * vol (gP i).a / (gP i).a * Mu (gP i).a else -(gs i ^ 2 * vol (gP i).a / (gP i).a * Lam (gP i).a)) gP x + pot vn (fun i => if m = 0 then 0 else vc i) vP x + pot sn (fun i => if m = 0 then 0 else 2 * sc i) sP x ≤ lim m
  have a := crude G gn gs gP th fun x => by simpa [pot,Numerics.lim] using c 0 (by omega) x
  --> a : QQ (pot gn (fun i => gs i ^ 2 * vol (gP i).a / (gP i).a * Lam (gP i).a) gP) f ≤ th * TT g + ss (2 * gn) (dbl fun i => gs i • (gP i).f) f
  have b := Qm (c 1 (by omega)) (((potT ..).add (potT ..)).add (potT ..)) (.const _) f
  --> b : QQ (fun x => pot gn (fun i => if 1 = 0 then gs i ^ 2 * vol (gP i).a / (gP i).a * Mu (gP i).a else -(gs i ^ 2 * vol (gP i).a / (gP i).a * Lam (gP i).a)) gP x + pot vn (fun i => if 1 = 0 then 0 else vc i) vP x + pot sn (fun i => if 1 = 0 then 0 else 2 * sc i) sP x) f ≤ QQ (fun x => lim 1) f
  rw [Qa ((potT ..).add (potT ..)) (potT ..),Qa (potT ..) (potT ..),Qk] at b
  --> b : QQ (pot gn … gP) f + QQ (pot vn … vP) f + QQ (pot sn … sP) f ≤ lim 1 * ‖f‖ ^ 2
  simp only [Qpot,Numerics.lim,one_ne_zero,if_false,neg_mul,sum_neg_distrib,mul_assoc 2,mul_assoc (2:ℝ),← mul_sum,ng,gF] at a b ⊢; linarith
lemma gadom {a b} (p : 0<b) (h : b<a) (R S x) : ga a R x≤Real.exp (a*b/(a-b)*d2 R S)*ga b S x := by
  have q : 0<a+-b := by linarith
  have := gamul q R S x
  --> this : ga a R x * ga (-b) S x = Real.exp (-(a * -b / (a + -b)) * d2 R S) * ga (a + -b) (mid a R (-b) S) x
  calc _=ga a R x*ga (-b) S x*ga b S x := by simp [ga,mul_assoc,← Real.exp_add]
    _≤_ := by rw [this]; have := gap b S x; grw [ga1 q.le]; /-> this : 0 < ga b S x  ⊢ Real.exp (-(a * -b / (a + -b)) * d2 R S) * 1 * ga b S x ≤ Real.exp (a * b / (a - b) * d2 R S) * ga b S x -/ simp [neg_div,sub_eq_add_neg]
lemma vsq (F : Facts) (x) : vV x*vV x≤wV x := by
  simp only [pot]; rw [sum_mul_sum]; simp only [wc,sum_mul,sum_comm (s:=range wn) (t:=range vn)]
  --> ⊢ ∑ i ∈ range vn, ∑ j ∈ range vn, vc i * ga (vP i).a (vP i).R x * (vc j * ga (vP j).a (vP j).R x) ≤ ∑ x_1 ∈ range vn, ∑ y ∈ range vn, ∑ x_2 ∈ range wn, (if tg x_1 y = x_2 then dom x_1 y x_2 else 0) * ga (wP x_2).a (wP x_2).R x
  refine sum_le_sum fun i a => sum_le_sum fun j b => ?_
  --> i : ℕ;  a : i ∈ range vn;  j : ℕ;  b : j ∈ range vn
  --> ⊢ … ≤ ∑ x_1 ∈ range wn, (if tg i j = x_1 then dom i j x_1 else 0) * ga (wP x_1).a (wP x_1).R x
  obtain ⟨c,d⟩ := F.2.2.2.1 i (mem_range.1 a) j (mem_range.1 b)
  --> c : tg i j < wn;  d : wa (tg i j) < va i + va j
  simp only [ite_mul,zero_mul,sum_ite_eq,mem_range,c,if_true]
  --> ⊢ … ≤ dom i j (tg i j) * ga (wP (tg i j)).a (wP (tg i j)).R x
  rw [mul_mul_mul_comm,gamul (add_pos (vP i).p (vP j).p),← mul_assoc]
  --> ⊢ vc i * vc j * Real.exp (-((vP i).a * (vP j).a / ((vP i).a + (vP j).a)) * d2 (vP i).R (vP j).R) * ga ((vP i).a + (vP j).a) (mid (vP i).a (vP i).R (vP j).a (vP j).R) x ≤ …
  exact (mul_le_mul_of_nonneg_left (gadom (wP _).p d _ (wP (tg i j)).R x) (by unfold vc; positivity)).trans_eq (mul_assoc ..).symm
lemma rvs (x) : ∑ a∈range 17, rv a (d2 x (NR a))=vV x+(sV x+tV x) := by
  simp only [rv,sum_add_distrib,sum_comm (s:=range 17),sum_ite_eq,mem_range,Nat.mod_lt _ (by omega : 17>0),if_true,add_assoc]; /-> ⊢ ∑ x_1 ∈ range vn, vc x_1 * Real.exp (-va x_1 * d2 x (NR (vt x_1 % 17))) + (∑ x_1 ∈ range sn, sc x_1 * Real.exp (-sa x_1 * d2 x (NR (st x_1 % 17))) + ∑ x_1 ∈ range tn, tc x_1 * Real.exp (-ta x_1 * d2 x (NR (tt x_1 % 17)))) = vV x + (sV x + tV x) -/ rfl
lemma pointwise (F : Facts) : ∀ᵐ X : Cf 58, e0-∑ i, (vV (X i)+(sV (X i)+tV (X i))+0.000001*∑ a∈range 17, (d2 (X i) (NR a))⁻¹)≤coulomb nuclei X+en := by
  have p1 : pp=pj := by ext j; simp only [pp,pj,bb,bj]; /-> j : ℕ  ⊢ (if j = 0 then 1.00125 else if j = 2 then 6.0 else if j = 4 then 1.0 else -4.0) * (1 / (6 + ↑j) * √(1 / (6 + ↑j))) = (if j = 0 then 1.00125 else if j = 2 then 6 else if j = 4 then 1 else -4) * (1 / (6 + ↑j) * √(1 / (6 + ↑j))) -/ norm_num
  have p2 : pS=PS := by rw [pS,PS,p1]
  have p3 : cc=cj := by ext j; /-> j : ℕ  ⊢ cc j = cj j -/ rw [cc,cj,p1,p2]
  have p4 : ks=KS := by rw [ks,p3]; /-> ⊢ (∑ i ∈ range 5, ∑ j ∈ range 5, cj i * cj j * (tsp / √(bb i + bb j))) / 2 = KS -/ rfl
  obtain ⟨ps,k⟩ := F.1; rw [p2] at ps
  --> ps : 0 < PS;  k : 0 < k0
  have wp (a i) : 0<qw a i := Real.exp_pos _
  have R (a) (h : a∈range 17) (x : Space) (n : x≠NR a) := by
    have f := F.2.1 a (mem_range.1 h)
    --> f : nq a ≤ ∑ k ∈ range qn, qq a k ∧ (∑ k ∈ range qn, qq a k) * rr a 0 ≤ 1e-6 ∧ ∀ i < rn + 1, rl a i ≤ 21e-6 + if i = rn then 0 else rv a (rr a (i + 1) ^ 2) + 1e-6 / rr a (i + 1) ^ 2
    exact radial ps (q:=qq a) (v:=qw a) (r:=rr a) (δ:=fun i => |dl a (i/8)|) (V:=rv a) (n:=rn) (η:=0.000021) (fun _ => abs_nonneg _) (wp a) k (fun _ => Real.exp_pos _) (fun _ => abs_nonneg _) (by norm_num) (by norm_num)
      (fun u v h => by refine add_le_add_three ?_ ?_ ?_ <;> refine sum_le_sum fun i _ => ?_ <;> split_ifs <;> first | exact le_rfl | (simp only [vc,sc,tc,va,sa,ta,neg_mul]; gcongr))
      (fun u => by unfold rv vc sc tc; positivity) f.1 f.2.1 (fun i h => le_trans (le_of_eq (by
        --> i : ℕ;  h : i < rn + 1
        --> ⊢ (∑ a_1 ∈ range qn, qq a a_1 * (1 - EE (qw a a_1) (1 / (k0 + |dl a (i / 8)|) ^ 2) (rr a i))) / rr a i + KS * |dl a (i / 8)| = rl a i
        simp only [rl,p3,p4]; congr 2; refine sum_congr rfl fun j _ => ?_; split_ifs with z; simp [z]; rfl)) (f.2.2 i h)) (npos n)
  --> R : ∀ a ∈ range 17, ∀ (x : Space), x ≠ NR a → ∃ d, 0 ≤ d ∧ nq a / ‖x - NR a‖ - ∑ a_1 ∈ range qn, qq a a_1 * MM (qw a a_1) (1 / (k0 + d) ^ 2) (‖x - NR a‖ ^ 2) + KS * d ≤ 21e-6 + (rv a (‖x - NR a‖ ^ 2) + 1e-6 / ‖x - NR a‖ ^ 2)
  choose! d d0 hd using R
  --> d : ℕ → Space → ℝ;  d0 : ∀ a ∈ range 17, ∀ (x : Space), x ≠ NR a → 0 ≤ d a x
  --> hd : ∀ a ∈ range 17, ∀ (x : Space), x ≠ NR a → nq a / ‖x - NR a‖ - ∑ a_1 ∈ range qn, qq a a_1 * MM (qw a a_1) (1 / (k0 + d a x) ^ 2) (‖x - NR a‖ ^ 2) + KS * d a x ≤ 21e-6 + (rv a (‖x - NR a‖ ^ 2) + 1e-6 / ‖x - NR a‖ ^ 2)
  filter_upwards [aeinj,ae_all_iff.2 fun i : Fin 58 => ae_all_iff.2 fun a => Measure.ae_eval_ne (fun _ => volume) i (NR a)] with X inj n
  --> X : Cf 58;  inj : ∀ (i j : Fin (57 + 1)), i ≠ j → X i ≠ X j
  --> n : ∀ (i : Fin 58) (i_1 : ℕ), X i ≠ NR i_1
  have D (i) : 0≤∑ a∈range 17, d a (X i) := sum_nonneg fun a h => d0 a h _ (n i a)
  have O := onsager ps inj (fun i => k0+∑ a∈range 17, d a (X i)) (fun i => by linarith [D i]) (range 17×ˢrange qn) (fun p => qq p.1 p.2) (fun p => qw p.1 p.2) (fun p => NR p.1) fun _ => wp _ _
  --> O : ∑ i, (∑ a ∈ range 17 ×ˢ range qn, qq a.1 a.2 * MM (qw a.1 a.2) (1 / (k0 + ∑ a ∈ range 17, d a (X i)) ^ 2) (d2 (X i) (NR a.1)) - KS * (k0 + ∑ a ∈ range 17, d a (X i))) - (∑ a ∈ range 17 ×ˢ range qn, ∑ b ∈ range 17 ×ˢ range qn, qq a.1 a.2 * qq b.1 b.2 * Cl (qw a.1 a.2 + qw b.1 b.2) (d2 (NR a.1) (NR b.1))) / 2 ≤ ∑ i, ∑ j < i, 1 / ‖X i - X j‖
  have M (i a) (h : a∈range 17) : nq a/‖X i-NR a‖-∑ j∈range qn, qq a j*MM (qw a j) (1/(k0+∑ a∈range 17, d a (X i))^2) (d2 (X i) (NR a))+KS*d a (X i)≤0.000021+(rv a (d2 (X i) (NR a))+0.000001*(d2 (X i) (NR a))⁻¹) := by
    rw [d2n]; refine le_trans ?_ (hd a h _ (n i a)); have := D i; have := d0 a h _ (n i a)
    --> this✝ : 0 ≤ ∑ a ∈ range 17, d a (X i);  this : 0 ≤ d a (X i)
    --> ⊢ nq a / ‖X i - NR a‖ - ∑ j ∈ range qn, qq a j * MM (qw a j) … (‖X i - NR a‖ ^ 2) + KS * d a (X i) ≤ nq a / ‖X i - NR a‖ - ∑ a_1 ∈ range qn, qq a a_1 * MM (qw a a_1) (1 / (k0 + d a (X i)) ^ 2) (‖X i - NR a‖ ^ 2) + KS * d a (X i)
    refine add_le_add (sub_le_sub le_rfl (sum_le_sum fun j _ => mul_le_mul_of_nonneg_left (MMa ps (wp _ _).le (by positivity) (by positivity) ?_) (abs_nonneg _))) le_rfl
    --> j : ℕ;  x✝ : j ∈ range qn  ⊢ 1 / (k0 + ∑ a ∈ range 17, d a (X i)) ^ 2 ≤ 1 / (k0 + d a (X i)) ^ 2
    gcongr; /-> ⊢ d a (X i) ≤ ∑ a ∈ range 17, d a (X i) -/ exact single_le_sum (fun a h => d0 a h _ (n i a)) h
  have M := sum_le_sum (s:=univ) fun i _ => sum_le_sum (M i)
  --> M : ∑ i, ∑ i_1 ∈ range 17, (nq i_1 / ‖X i - NR i_1‖ - ∑ j ∈ range qn, qq i_1 j * MM (qw i_1 j) … (d2 (X i) (NR i_1)) + KS * d i_1 (X i)) ≤ ∑ i, ∑ i_1 ∈ range 17, (21e-6 + (rv i_1 (d2 (X i) (NR i_1)) + 1e-6 * (d2 (X i) (NR i_1))⁻¹))
  simp only [e0,p4,cle (add_pos (wp _ _) (wp _ _)),dde,← NR.eq_1,coulomb,nucs,sum_product,mul_add KS,sum_add_distrib,sum_sub_distrib,rvs,← mul_sum,sum_const,card_range,card_univ,Fintype.card_fin,nsmul_eq_mul,Nat.cast_ofNat] at O M ⊢
  --> O : ∑ x, ∑ x_1 ∈ range 17, ∑ x_2 ∈ range qn, qq x_1 x_2 * MM (qw x_1 x_2) (1 / (k0 + ∑ a ∈ range 17, d a (X x)) ^ 2) (d2 (X x) (NR x_1)) - (KS * (↑(57 + 1) * k0) + KS * ∑ i, ∑ a ∈ range 17, d a (X i)) - (∑ x ∈ range 17, ∑ x_1 ∈ range qn, ∑ x_2 ∈ range 17, ∑ x_3 ∈ range qn, qq x x_1 * qq x_2 x_3 * Cl (qw x x_1 + qw x_2 x_3) (d2 (NR x) (NR x_2))) / 2 ≤ ∑ i, ∑ j < i, 1 / ‖X i - X j‖
  --> M : ∑ x, ∑ x_1 ∈ range 17, nq x_1 / ‖X x - NR x_1‖ - ∑ x, ∑ x_1 ∈ range 17, ∑ j ∈ range qn, qq x_1 j * MM (qw x_1 j) (1 / (k0 + ∑ a ∈ range 17, d a (X x)) ^ 2) (d2 (X x) (NR x_1)) + KS * ∑ i, ∑ a ∈ range 17, d a (X i) ≤ 17 * (58 * 21e-6) + (∑ x, vV (X x) + (∑ x, sV (X x) + ∑ x, tV (X x)) + 1e-6 * ∑ i, ∑ i_1 ∈ range 17, (d2 (X i) (NR i_1))⁻¹)
  --> ⊢ en - 58 * (KS * k0 + 17 * 21e-6) - (∑ x ∈ range 17, ∑ x_1 ∈ range qn, ∑ x_2 ∈ range 17, ∑ x_3 ∈ range qn, qq x x_1 * qq x_2 x_3 * Cl (qw x x_1 + qw x_2 x_3) (d2 (NR x) (NR x_2))) / 2 - (∑ x, vV (X x) + (∑ x, sV (X x) + ∑ x, tV (X x)) + 1e-6 * ∑ i, ∑ a ∈ range 17, (d2 (X i) (NR a))⁻¹) ≤ ∑ x, ∑ j < x, 1 / ‖X x - X j‖ - ∑ x, ∑ x_1 ∈ range 17, nq x_1 / ‖X x - NR x_1‖ + en
  linarith
open Numerics
def Js (s : ℕ) (f : DS) := if s=0 then f else JJ f
lemma Jse {s : ℕ} (h : s<2) (f g) : ⟪f,Js s g⟫=(cis (s*hpi)*cip f g).re := by interval_cases s <;> simp [Js,cipr,cipJ,hpi]
def Em (c : ℕ → ℕ → ℕ → ℝ) (F G : ℕ → DS) := ∀ i j s, s<2 → c i j s=⟪F i,Js s (G j)⟫
lemma Em.e {c F G} (h : Em c F G) (i j : ℕ) : (if i%2=j%2 then c (i/2) (j/2) 0 else if i%2=0 then c (i/2) (j/2) 1 else -c (i/2) (j/2) 1)=⟪dbl F i,dbl G j⟫ := by
  rw [h _ _ 0 (by omega),h _ _ 1 (by omega)]
  --> ⊢ (if i % 2 = j % 2 then ⟪F (i / 2), Js 0 (G (j / 2))⟫ else if i % 2 = 0 then ⟪F (i / 2), Js 1 (G (j / 2))⟫ else -⟪F (i / 2), Js 1 (G (j / 2))⟫) = ⟪dbl F i, dbl G j⟫
  rcases Nat.mod_two_eq_zero_or_one i with a|a <;> rcases Nat.mod_two_eq_zero_or_one j with b|b <;> simp only [dbl,Js,a,b,if_true,if_false,one_ne_zero,zero_ne_one,JJi]
  --> a : i % 2 = 1;  b : j % 2 = 0  ⊢ -⟪F (i / 2), JJ (G (j / 2))⟫ = ⟪JJ (F (i / 2)), G (j / 2)⟫
  rw [Jl]
lemma herm {V} (t : Tame V) {c : ℕ → ℕ → ℕ → ℝ} {F : ℕ → DS} (h : ∀ i j s, s<2 → j ≤ i → c i j s=⟪F i,Js s (mu t (F j))⟫) :
    Em (fun i j s => if j ≤ i then c i j s else if s=0 then c j i 0 else -c j i 1) F fun j => mu t (F j) := fun i j s l => by
  --> ⊢ (fun i j s => if j ≤ i then c i j s else if s = 0 then c j i 0 else -c j i 1) i j s = ⟪F i, Js s ((fun j => (mu t) (F j)) j)⟫
  dsimp only; split_ifs with a b
  --> a : j ≤ i  ⊢ c i j s = ⟪F i, Js s ((mu t) (F j))⟫
  · exact h i j s l a
  --> a : ¬j ≤ i;  b : s = 0  ⊢ c j i 0 = ⟪F i, Js s ((mu t) (F j))⟫
  · rw [h j i 0 (by omega) (by omega)]; simp only [Js,b,if_true]; /-> ⊢ ⟪F j, (mu t) (F i)⟫ = ⟪F i, (mu t) (F j)⟫ -/ rw [real_inner_comm,mus]
  --> a : ¬j ≤ i;  b : ¬s = 0  ⊢ -c j i 1 = ⟪F i, Js s ((mu t) (F j))⟫
  · rw [h j i 1 (by omega) (by omega)]; simp only [Js,b,one_ne_zero,if_false]; /-> ⊢ -⟪F j, JJ ((mu t) (F i))⟫ = ⟪F i, JJ ((mu t) (F j))⟫ -/ rw [real_inner_comm,Jl,neg_neg,mus,muJ]
lemma dmu {V} (t : Tame V) (F j) : dbl (fun j => mu t (F j)) j=mu t (dbl F j) := by unfold dbl; /-> ⊢ (if j % 2 = 0 then (fun j => (mu t) (F j)) (j / 2) else JJ ((fun j => (mu t) (F j)) (j / 2))) = (mu t) (if j % 2 = 0 then F (j / 2) else JJ (F (j / 2))) -/ split_ifs <;> simp [muJ]
lemma volq (q) : vol q=p32*(1/q*√(1/q)) := by rw [vol,p32,div_eq_mul_one_div Real.pi,Real.sqrt_mul Real.pi_pos.le]; /-> ⊢ Real.pi * (1 / q) * (√Real.pi * √(1 / q)) = Real.pi * √Real.pi * (1 / q * √(1 / q)) -/ ring
lemma recis (a b : ℝ) (r : ℝ) (z : ℂ) : (cis b*(cis a*(r*z))).re=r*(z.re*Real.cos (a+b)-z.im*Real.sin (a+b)) := by simp [Real.cos_add,Real.sin_add]; /-> ⊢ Real.cos b * (Real.cos a * (r * z.re) - Real.sin a * (r * z.im)) - Real.sin b * (Real.cos a * (r * z.im) + Real.sin a * (r * z.re)) = r * (z.re * (Real.cos a * Real.cos b - Real.sin a * Real.sin b) - z.im * (Real.sin a * Real.cos b + Real.cos a * Real.sin b)) -/ ring
lemma cmr (a R K k) : (cm a R K k).re=co k R := by simp only [cm,Complex.add_re,Complex.I_mul_re,Complex.ofReal_re,Complex.ofReal_im,neg_zero,add_zero]
lemma cmi (a R K k) : (cm a R K k).im=co k K/(2*a) := by simp only [cm,Complex.add_im,Complex.I_mul_im,Complex.ofReal_re,Complex.ofReal_im,zero_add]
macro "reim" : tactic => `(tactic| simp only [pe,Fin.sum_univ_three,sq,Complex.add_re,Complex.add_im,Complex.sub_re,Complex.sub_im,Complex.mul_re,Complex.mul_im,Complex.ofReal_re,Complex.ofReal_im,Complex.re_ofNat,Complex.im_ofNat,cmr,cmi,mul_zero,zero_mul,add_zero,zero_add,sub_zero,al,Matrix.cons_val,mid,co0,co1,co2])
lemma RRe (p r : Pr) (u v U V : ℝ) {s : ℕ} (h : s<2) : RR p.a r.a u v U V (dp (co 0 p.R) (co 1 p.R) (co 0 r.R) (co 1 r.R)) ((co 2 p.R-co 2 r.R)^2)*ph (co 0 p.R) (co 1 p.R) (co 0 r.R) (co 1 r.R) s=⟪p.o u v,Js s (r.o U V)⟫ := by
  have q := add_pos p.p r.p
  --> q : 0 < p.a + r.a
  have m := master p r u v U V (.const 1) q fun x => (mul_one _).trans (gamul q _ _ x)
  rw [show mu (.const 1) (r.o U V)=r.o U V by ext; simp] at m
  rw [Jse h,m,recis,amp,volq]
  have k (A B e f g t t' x y z : ℝ) (a : e=f+g) (b : t=t') (c : x=y) (d : z=0) : p32*A*B*Real.exp e*x*Real.cos t=Real.exp f*(p32*(A*B)*Real.exp g)*(y*Real.cos t'-z*Real.sin t') := by rw [a,b,c,d,Real.exp_add]; /-> ⊢ p32 * A * B * (Real.exp f * Real.exp g) * y * Real.cos t' = … * (y * Real.cos t' - 0 * Real.sin t') -/ ring
  apply k
  --> ⊢ -(p.a * r.a * (dp (co 0 p.R) (co 1 p.R) (co 0 r.R) (co 1 r.R) + (co 2 p.R - co 2 r.R) ^ 2) + 275625e-8 * dp (co 0 p.R) (co 1 p.R) (co 0 r.R) (co 1 r.R)) * (1 / (p.a + r.a)) = -(p.a * r.a / (p.a + r.a)) * d2 p.R r.R + -dot (V3 (0.105 * (co 1 r.R - co 1 p.R)) (0.105 * (co 0 p.R - co 0 r.R)) 0) (V3 (0.105 * (co 1 r.R - co 1 p.R)) (0.105 * (co 0 p.R - co 0 r.R)) 0) / (4 * (p.a + r.a))
  · simp only [dp,d2,dot,co0,co1,co2]; field_simp; /-> ⊢ -((p.a * r.a * ((co 0 p.R - co 0 r.R) ^ 2 + (co 1 p.R - co 1 r.R) ^ 2 + (co 2 p.R - co 2 r.R) ^ 2) + ((co 0 p.R - co 0 r.R) ^ 2 + (co 1 p.R - co 1 r.R) ^ 2) * 275625e-8) * 4) = -(p.a * r.a * ((co 0 p.R - co 0 r.R) ^ 2 + (co 1 p.R - co 1 r.R) ^ 2 + (co 2 p.R - co 2 r.R) ^ 2) * 4) + -(0.105 ^ 2 * ((co 1 r.R - co 1 p.R) ^ 2 + (co 0 p.R - co 0 r.R) ^ 2) + 0 ^ 2) -/ ring
  --> ⊢ 0.105 * (co 0 p.R * co 1 r.R - co 1 p.R * co 0 r.R) + ↑s * hpi = dot (V3 (0.105 * (co 1 r.R - co 1 p.R)) (0.105 * (co 0 p.R - co 0 r.R)) 0) (mid p.a p.R r.a r.R) + ↑s * hpi
  · simp only [dot,mid,co0,co1,co2]; field_simp; /-> ⊢ (… + ↑s * hpi) * (p.a + r.a) = 0.105 * ((co 1 r.R - co 1 p.R) * (co 0 p.R * p.a + co 0 r.R * r.a) + (co 0 p.R - co 0 r.R) * (co 1 p.R * p.a + co 1 r.R * r.a)) + 0 * (p.a * co 2 p.R + r.a * co 2 r.R) + ↑s * hpi * (p.a + r.a) -/ ring
  · reim; unfold dp; field_simp; ring
  · reim; field_simp; ring
lemma RRs {a b : ℝ} (h : 0<a+b) (u v U V d z) : RR b a u v U V d z=RR a b u v U V d z := by
  simp only [RR,add_comm b a,mul_comm b a]; congr 1; field_simp; ring
lemma o10 (p : Pr) : p.o 1 0=p.f := by simp [Pr.o]
lemma o01 (p : Pr) : p.o 0 1=p.t := by simp [Pr.o]
lemma o0 (p : Pr) (s) : p.o s 0=s•p.f := by simp [Pr.o]
lemma Je (p r c : Pr) {s : ℕ} (h : s<2) :
    let k := 0.00275625*dp (co 0 p.R) (co 1 p.R) (co 0 r.R) (co 1 r.R)
    let g := 0.105*(co 0 p.R*co 1 r.R-co 1 p.R*co 0 r.R)
    let e := -(p.a*r.a*d2 p.R r.R+k)-p.a*c.a*d2 p.R c.R-r.a*c.a*d2 r.R c.R
    let f := (p.a+r.a)*g+c.a*0.105*(co 1 r.R*co 0 c.R-co 0 r.R*co 1 c.R)-c.a*0.105*(co 1 p.R*co 0 c.R-co 0 p.R*co 1 c.R)
    let x := fun k => p.a*(co k p.R-co k r.R)+c.a*(co k c.R-co k r.R)
    p32*J0 (p.a+r.a+c.a) e f (s*hpi)=⟪p.f,Js s (mu (gaT c.p.le c.R) r.f)⟫ ∧ p32*J1 (p.a+r.a+c.a) e f (s*hpi) r.a (x 0) (x 1) (x 2) k g=⟪p.f,Js s (mu (gaT c.p.le c.R) r.t)⟫ := by
  intro k g e f x
  --> k g e f : ℝ;  x : Fin 3 → ℝ
  --> ⊢ p32 * J0 (p.a + r.a + c.a) e f (↑s * hpi) = ⟪p.f, Js s ((mu ⋯) r.f)⟫ ∧ p32 * J1 (p.a + r.a + c.a) e f (↑s * hpi) r.a (x 0) (x 1) (x 2) k g = ⟪p.f, Js s ((mu ⋯) r.t)⟫
  have q := add_pos p.p r.p; have q' := add_pos q c.p
  --> q : 0 < p.a + r.a;  q' : 0 < p.a + r.a + c.a
  have m (U V) := master p r 1 0 U V (gaT c.p.le c.R) q' (z:=Real.exp (-(p.a*r.a/(p.a+r.a))*d2 p.R r.R+-((p.a+r.a)*c.a/(p.a+r.a+c.a))*d2 (mid p.a p.R r.a r.R) c.R)) (Q:=mid (p.a+r.a) (mid p.a p.R r.a r.R) c.a c.R) fun x => by rw [gamul q,mul_assoc,gamul q',Real.exp_add,mul_assoc]
  have K (A e f g t t' x w y z o : ℝ) (ho : o=A*Real.exp e*(x*Real.cos t-w*Real.sin t)) (a : e=f+g) (b : t=t') (c : x=y) (d : w=z) : p32*o=Real.exp f*(p32*A*Real.exp g)*(y*Real.cos t'-z*Real.sin t') := by rw [ho,a,b,c,d,Real.exp_add]; /-> ⊢ p32 * (A * (Real.exp f * Real.exp g) * (y * Real.cos t' - z * Real.sin t')) = … -/ ring
  rw [← o10,← o10,← o01,Jse h,Jse h,m,m,recis,recis,amp,volq]
  refine ⟨K _ (e*(1/(p.a+r.a+c.a))) _ _ (f*(1/(p.a+r.a+c.a))+s*hpi) _ 1 0 _ _ _ (by simp only [J0]; ring) ?_ ?_ (by simp [pe]) (by simp [pe]),K _ _ _ _ _ _ _ _ _ _ _ rfl ?_ ?_ (by reim; simp only [x,k,dp]; field_simp; ring) (by reim; simp only [f,g]; field_simp; ring)⟩
  --> ⊢ e * (1 / (p.a + r.a + c.a)) = -(p.a * r.a / (p.a + r.a)) * d2 p.R r.R + -((p.a + r.a) * c.a / (p.a + r.a + c.a)) * d2 (mid p.a p.R r.a r.R) c.R + -dot (V3 (0.105 * (co 1 r.R - co 1 p.R)) (0.105 * (co 0 p.R - co 0 r.R)) 0) (V3 (0.105 * (co 1 r.R - co 1 p.R)) (0.105 * (co 0 p.R - co 0 r.R)) 0) / (4 * (p.a + r.a + c.a))
  all_goals simp only [e,f,g,k,dp,d2,dot,mid,co0,co1,co2]; field_simp; ring
lemma Jpot {n c} {p : ℕ → Pr} {f g s} {J : ℕ → ℝ} (h : ∀ t, p32*J t=⟪f,Js s (mu (gaT (p t).p.le (p t).R) g)⟫) : p32*∑ t∈range n, c t*J t=⟪f,Js s (mu (potT n c p) g)⟫ := by
  simp only [mul_sum,mul_left_comm p32,h,Js]; /-> ⊢ ∑ x ∈ range n, c x * ⟪f, if s = 0 then (mu ⋯) g else JJ ((mu ⋯) g)⟫ = ⟪f, if s = 0 then (mu ⋯) g else JJ ((mu ⋯) g)⟫ -/ split_ifs <;> simp only [← muJ,ipot]
def bF := dbl fun i => (bP i).f
def bT := dbl fun i => (bP i).t
lemma Lap.dbl {u t : ℕ → DS} (h : ∀ i, Lap (u i) (t i)) (i) : Lap (dbl u i) (dbl t i) := by unfold _root_.dbl; split_ifs; /-> h✝ : i % 2 = 0  ⊢ Lap (u (i / 2)) (t (i / 2)) -/ exacts [h _,(h _).J]
lemma bL (i) : Lap (bF i) (bT i) := Lap.dbl (fun _ => Pr.lap _) i
lemma eSe (i j) : eS i j=⟪bF i,bF j⟫ := Em.e (c:=cS) (fun i j s h => (RRe (bP i) (bP j) _ _ _ _ h).trans (by simp only [o10,o01] <;> simp only [o0])) i j
lemma eTe (i j) : eT i j=⟪bF i,bT j⟫ := Em.e (c:=cT) (fun i j s h => (RRe (bP i) (bP j) _ _ _ _ h).trans (by simp only [o10,o01] <;> simp only [o0])) i j
lemma eUe (i j) : eU i j=⟪bT i,bT j⟫ := Em.e (c:=cU) (fun i j s h => (RRe (bP i) (bP j) _ _ _ _ h).trans (by simp only [o10,o01] <;> simp only [o0])) i j
lemma eGe (i j) : eG i j=⟪bF i,gF j⟫ := Em.e (c:=cG) (fun i j s h => (RRe (bP i) (gP j) _ _ _ _ h).trans (by simp only [o10,o01] <;> simp only [o0])) i j
lemma eve (i j) : ev0 i j=⟪bF i,vM (bF j)⟫ := by
  rw [bF,← dmu]; /-> ⊢ ev0 i j = ⟪dbl (fun i => (bP i).f) i, dbl (fun j => (mu ⋯) (bP j).f) j⟫ -/ exact (herm _ (c:=tv0) (F:=fun i => (bP i).f) fun i j s h l => (if_pos l).trans (Jpot fun t => (Je (bP i) (bP j) (vP t) h).1)).e i j
lemma ese (i j) : es0 i j=⟪bF i,sM (bF j)⟫ := by
  rw [bF,← dmu]; /-> ⊢ es0 i j = ⟪dbl (fun i => (bP i).f) i, dbl (fun j => (mu ⋯) (bP j).f) j⟫ -/ exact (herm _ (c:=ts0) (F:=fun i => (bP i).f) fun i j s h l => (if_pos l).trans (Jpot fun t => (Je (bP i) (bP j) (sP t) h).1)).e i j
lemma ete (i j) : et0 i j=⟪bF i,tM (bF j)⟫ := by
  rw [bF,← dmu]; /-> ⊢ et0 i j = ⟪dbl (fun i => (bP i).f) i, dbl (fun j => (mu ⋯) (bP j).f) j⟫ -/ exact (herm _ (c:=tt0) (F:=fun i => (bP i).f) fun i j s h l => (if_pos l).trans (Jpot fun t => (Je (bP i) (bP j) (tP t) h).1)).e i j
lemma ewe (i j) : ew0 i j=⟪bF i,wM (bF j)⟫ := by
  rw [bF,← dmu]; /-> ⊢ ew0 i j = ⟪dbl (fun i => (bP i).f) i, dbl (fun j => (mu ⋯) (bP j).f) j⟫ -/ exact (herm _ (c:=tw0) (F:=fun i => (bP i).f) fun i j s h l => (if_pos l).trans (Jpot fun t => (Je (bP i) (bP j) (wP t) h).1)).e i j
lemma eZe (i j) : eZ i j=⟪bF i,vM (bT j)⟫ := by
  rw [bT,← dmu]; /-> ⊢ eZ i j = ⟪bF i, dbl (fun j => (mu ⋯) (bP j).t) j⟫ -/ exact Em.e (c:=cZ) (F:=fun i => (bP i).f) (fun i j s h => Jpot fun t => (Je (bP i) (bP j) (vP t) h).2) i j
def yP (i k : ℕ) : Pr := ⟨ya i k,(gP i).R,Real.exp_pos _⟩
def yO (u v : ℝ) (i : ℕ) := lc (yn i) (yc i) fun k => (yP i k).o u v
lemma yOe (u v i) : yO u v i=u•yO 1 0 i+v•yO 0 1 i := by simp only [yO,o10,o01]; /-> ⊢ (lc (yn i) (yc i) fun k => (yP i k).o u v) = (u • lc (yn i) (yc i) fun k => (yP i k).f) + v • lc (yn i) (yc i) fun k => (yP i k).t -/ simp only [Pr.o,lca,lcc]
lemma dlin (u v : ℝ) (F G : ℕ → DS) (i) : dbl (fun i => u•F i+v•G i) i=u•dbl F i+v•dbl G i := by unfold dbl; /-> ⊢ (if i % 2 = 0 then (fun i => u • F i + v • G i) (i / 2) else JJ ((fun i => u • F i + v • G i) (i / 2))) = (u • if i % 2 = 0 then F (i / 2) else JJ (F (i / 2))) + v • if i % 2 = 0 then G (i / 2) else JJ (G (i / 2)) -/ split_ifs <;> simp
lemma Jlc (s f n c F) : ⟪f,Js s (lc n c F)⟫=∑ l∈range n, c l*⟪f,Js s (F l)⟫ := by unfold Js; /-> ⊢ ⟪f, if s = 0 then lc n c F else JJ (lc n c F)⟫ = ∑ l ∈ range n, c l * ⟪f, if s = 0 then F l else JJ (F l)⟫ -/ split_ifs <;> simp only [lcr,lcm']
lemma eYe (i j) : eY i j=⟪dbl (yO au t1) i,dbl (yO bu bv) j⟫+e2⁻¹*⟪gF i,gF j-(2:ℝ)•dbl (yO au t1) j⟫ := by
  have A : Em (fun i j s => (if j ≤ i then yy i j else yy j i)*ph (gx i) (gy i) (gx j) (gy j) s) (yO au t1) (yO bu bv) := fun i j s h => by
    --> s : ℕ;  h : s < 2
    --> ⊢ (fun i j s => (if j ≤ i then yy i j else yy j i) * ph (gx i) (gy i) (gx j) (gy j) s) i j s = ⟪yO au t1 i, Js s (yO bu bv j)⟫
    have : (if j ≤ i then yy i j else yy j i)=∑ k∈range (yn i), yc i k*∑ l∈range (yn j), yc j l*RR (ya i k) (ya j l) au t1 bu bv (dp (gx i) (gy i) (gx j) (gy j)) ((gz i-gz j)^2) := by
      split_ifs with l; /-> l : j ≤ i  ⊢ yy i j = ∑ k ∈ range (yn i), yc i k * ∑ l ∈ range (yn j), yc j l * RR (ya i k) (ya j l) au t1 bu bv (dp (gx i) (gy i) (gx j) (gy j)) ((gz i - gz j) ^ 2) -/ exact if_pos l
      --> l : ¬j ≤ i
      --> ⊢ yy j i = ∑ k ∈ range (yn i), yc i k * ∑ l ∈ range (yn j), yc j l * RR (ya i k) (ya j l) au t1 bu bv (dp (gx i) (gy i) (gx j) (gy j)) ((gz i - gz j) ^ 2)
      simp only [yy,if_pos (show i≤j by omega),mul_sum]; rw [sum_comm]; refine sum_congr rfl fun k _ => sum_congr rfl fun l _ => ?_
      --> k : ℕ;  x✝¹ : k ∈ range (yn i);  l : ℕ;  x✝ : l ∈ range (yn j)
      --> ⊢ yc j l * (yc i k * RR (ya j l) (ya i k) au t1 bu bv (dp (gx j) (gy j) (gx i) (gy i)) ((gz j - gz i) ^ 2)) = yc i k * (yc j l * …)
      rw [RRs (a:=ya i k) (by unfold ya; positivity),mul_left_comm]; /-> ⊢ yc i k * (yc j l * RR (ya i k) (ya j l) au t1 bu bv (dp (gx j) (gy j) (gx i) (gy i)) ((gz j - gz i) ^ 2)) = … -/ congr 3 <;> (try unfold dp) <;> ring
    simp only [this,yO]; rw [← lcl]; simp only [Jlc,← RRe _ _ _ _ _ _ h,sum_mul,mul_assoc]; rfl
  have B : Em (fun i j s => RR (gA i) (gA j) (gs i) 0 (gs j) 0 (dp (gx i) (gy i) (gx j) (gy j)) ((gz i-gz j)^2)*ph (gx i) (gy i) (gx j) (gy j) s) (fun i => gs i•(gP i).f) (fun i => gs i•(gP i).f) :=
    fun i j s h => (RRe (gP i) (gP j) _ _ _ _ h).trans (by simp only [o0])
  have C : Em (fun i j s => (∑ l∈range (yn j), yc j l*RR (gA i) (ya j l) (gs i) 0 au t1 (dp (gx i) (gy i) (gx j) (gy j)) ((gz i-gz j)^2))*ph (gx i) (gy i) (gx j) (gy j) s) (fun i => gs i•(gP i).f) (yO au t1) :=
    fun i j s h => by simp only [yO,← o0,Jlc,← RRe _ _ _ _ _ _ h,sum_mul,mul_assoc]; rfl
  rw [inner_sub_right,real_inner_smul_right,gF,← A.e,← B.e,← C.e]; simp only [eY,cY,yg]; split_ifs <;> ring
def bQ (i : ℕ) := t1•bT i+e3•bF i
def bH (i : ℕ) := tau•bT i-vM (bF i)-rho•bF i
def uF (k : ℕ) := lc nb (CU k) bF
def hF (k : ℕ) := lc nb (CU k) bH
def xF (k : ℕ) := lc nb (CW k) bQ
def XM : DS →ₗ[ℝ] DS := wM-vM∘ₗvM
macro "ipx" : tactic => `(tactic| simp only [inner_add_left,inner_add_right,inner_sub_left,inner_sub_right,real_inner_smul_left,real_inner_smul_right])
lemma ehe (i j) : eh i j=⟪bF i,bH j⟫ := by simp only [eh,eTe,eve,eSe,bH]; /-> ⊢ tau * ⟪bF i, bT j⟫ - ⟪bF i, vM (bF j)⟫ - rho * ⟪bF i, bF j⟫ = ⟪bF i, tau • bT j - vM (bF j) - rho • bF j⟫ -/ ipx
lemma ete' (i j) : et i j=⟪bT i,bH j⟫ := by simp only [et,eTe,eZe,eUe,bH]; rw [← mus]; ipx; /-> ⊢ tau * ⟪bT i, bT j⟫ - ⟪(mu ⋯) (bF j), bT i⟫ - rho * ⟪bF j, bT i⟫ = tau * ⟪bT i, bT j⟫ - ⟪bT i, vM (bF j)⟫ - rho * ⟪bT i, bF j⟫ -/ simp only [real_inner_comm]
lemma mQe (i j) : mQ i j=⟪bQ i,bF j⟫ := by simp only [mQ,eTe,eSe,bQ]; ipx; /-> ⊢ t1 * ⟪bF j, bT i⟫ + e3 * ⟪bF i, bF j⟫ = t1 * ⟪bT i, bF j⟫ + e3 * ⟪bF i, bF j⟫ -/ simp only [real_inner_comm]
lemma mCe (i j) : mC i j=⟪bQ i,bH j⟫ := by simp only [mC,ete',ehe,bQ]; /-> ⊢ t1 * ⟪bT i, bH j⟫ + e3 * ⟪bF i, bH j⟫ = ⟪t1 • bT i + e3 • bF i, bH j⟫ -/ ipx
lemma mDe (i j) : mD i j=⟪bQ i,bQ j⟫ := by simp only [mD,mQe,eUe,eTe,bQ]; ipx; /-> ⊢ t1 * (t1 * ⟪bT i, bT j⟫ + e3 * ⟪bF i, bT j⟫) + e3 * (t1 * ⟪bT i, bF j⟫ + e3 * ⟪bF i, bF j⟫) = t1 * (t1 * ⟪bT i, bT j⟫) + t1 * (e3 * ⟪bF i, bT j⟫) + (e3 * (t1 * ⟪bT i, bF j⟫) + e3 * (e3 * ⟪bF i, bF j⟫)) -/ ring
lemma mHe (i j) : mH i j=⟪bH i,bH j⟫+⟪bF i,XM (bF j)⟫ := by
  simp only [mH,ete',ehe,eZe,eve,ewe,bH,XM,LinearMap.sub_apply,LinearMap.comp_apply]; ipx; simp only [mus]; ring
lemma STt : Tame fun x => sV x+tV x := (potT ..).add (potT ..)
lemma mAe (i j) : mA i j=⟪bF i,bH j+(2:ℝ)•mu STt (bF j)⟫ := by
  rw [show mu STt (bF j)=sM (bF j)+tM (bF j) by ext; simp [add_mul]]; simp only [mA,ehe,ese,ete]; /-> ⊢ ⟪bF i, bH j⟫ + 2 * (⟪bF i, sM (bF j)⟫ + ⟪bF i, tM (bF j)⟫) = ⟪bF i, bH j + 2 • (sM (bF j) + tM (bF j))⟫ -/ ipx
lemma oXe (k l) : oX k l=⟪xF k,uF l⟫ := by simp only [oX,hQ,mQe,lcl,lcr,xF,uF]
lemma st1 (F : Facts) (f g) (G : Lan f g) : QQ vV f+2*QQ (fun x => sV x+tV x) f+rho*‖f‖^2≤tau*TT g+ss mc xF f := by
  have a := crude2 F G.1
  --> a : QQ vV f + 2 * QQ sV f ≤ th * TT g + e1 * ‖f‖ ^ 2 + ss ng gF f
  obtain ⟨-,-,-,-,⟨p,q,r,s⟩,P,-⟩ := F
  --> p : 0 ≤ t1;  q : 0 < e2;  r : e1 + rho + e3 ≤ 0
  --> s : th + t1 + 2 * ∑ i ∈ range tn, tc i * (3 / ta i) ≤ tau
  --> P : psd ng fun i j => de i j - eY i j + ∑ k ∈ range mc, CB k i * BX k j
  have d (u v i) : dbl (yO u v) i=u•dbl (yO 1 0) i+v•dbl (yO 0 1) i := by rw [funext (yOe u v),dlin]
  have e (j) : dbl (yO bu bv) j=dbl (yO 1 0) j+e2⁻¹•dbl (yO au t1) j := by rw [d bu,d au,bu,bv]; /-> ⊢ (1 + au / e2) • dbl (yO 1 0) j + (t1 / e2) • dbl (yO 0 1) j = dbl (yO 1 0) j + e2⁻¹ • (au • dbl (yO 1 0) j + t1 • dbl (yO 0 1) j) -/ module
  simp only [de,eYe,e,BX,oQ,hQ,eGe,mQe] at P
  --> P : psd ng fun i j => ↑(if i = j then 1 else 0) - (⟪dbl (yO au t1) i, dbl (yO 1 0) j + e2⁻¹ • dbl (yO au t1) j⟫ + e2⁻¹ * ⟪gF i, gF j - 2 • dbl (yO au t1) j⟫) + ∑ x ∈ range mc, CB x i * (2 * ∑ x_1 ∈ range nb, CW x x_1 * ⟪bF x_1, gF j⟫ - CB x j - ∑ x_1 ∈ range mc, CB x_1 j * ∑ x_2 ∈ range nb, CW x x_2 * ∑ x ∈ range nb, CW x_1 x * ⟪bQ x, bF x_2⟫)
  have b := stage1 (n:=ng) (m:=mc) (B:=CB) (p:=gF) (χ:=xF) (a:=dbl (yO au t1)) p q (Lap.dbl (u:=yO 1 0) (t:=yO 0 1) fun i => Lap.lc (fun k => by rw [o10,o01]; exact Pr.lap _) _ _) (fun k => Lap.lc bL nb (CW k))
    (fun i => by rw [d au,au]; module) (fun i => by unfold xF bQ; rw [lca,lcc,lcc,e3]) (by simpa only [xF,← lcl,← lcr,Nat.cast_ite,Nat.cast_one,Nat.cast_zero] using P) G
  --> b : ss ng gF f ≤ t1 * (TT g - 0.105 * ‖f‖ ^ 2) + e2 * ‖f‖ ^ 2 + ss mc xF f
  have c : QQ tV f≤(∑ i∈range tn, tc i*(3/ta i))*TT g := by
    rw [Qpot,sum_mul]; /-> ⊢ ∑ i ∈ range tn, tc i * QQ (ga (tP i).a (tP i).R) f ≤ ∑ i ∈ range tn, tc i * (3 / ta i) * TT g -/ exact sum_le_sum fun i _ => (mul_le_mul_of_nonneg_left (hardyG G.1 (tP i).p _) (abs_nonneg _)).trans_eq (mul_assoc ..).symm
  rw [Qa (potT ..) (potT ..)]; rw [e3] at r; have := TTp g
  --> r : e1 + rho + (e2 - 0.105 * t1) ≤ 0;  this : 0 ≤ TT g
  --> ⊢ QQ vV f + 2 * (QQ (pot sn sc sP) f + QQ (pot tn tc tP) f) + rho * ‖f‖ ^ 2 ≤ tau * TT g + ss mc xF f
  linear_combination a+b+2*c+‖f‖^2*r+TT g*s
lemma st3 (F : Facts) (s : ℕ) (hs : s<2) : OB tau (fun x => vV x+(sV x+tV x)) (rho-s*0.21) (cost s) := by
  have c := st1 F; have v := vsq F
  --> c : ∀ (f : DS) (g : Fin 3 → DS), Lan f g → QQ vV f + 2 * QQ (fun x => sV x + tV x) f + rho * ‖f‖ ^ 2 ≤ tau * TT g + ss mc xF f
  --> v : ∀ (x : Space), vV x * vV x ≤ wV x
  obtain ⟨-,-,-,-,-,-,P,Q,-⟩ := F
  --> P : psd mb fun i j => de i j - oA i j - ∑ k ∈ range mc, oX k i * oX k j
  --> Q : ∀ s < 2, psd mm fun i j => DM i j + ∑ k ∈ range mm, ZZ s k i * ZZ s k j + ↑s * 0.21 * (2 * KK i j - ∑ k ∈ range mm, KK k i * GK k j)
  let w (i) := if i < mb then hF i else xF (i-mb)
  let u (i) := if i < mb then uF i else 0
  have g : Gm=fun i j => ⟪w i,w j⟫+⟪u i,XM (u j)⟫ := by
    ext i j; simp only [Gm,w,u,oH,oC,oD,hH,hC,hD,mHe,mCe,mDe,mul_add,sum_add_distrib,lcl,lcr,lcm',hF,xF,uF]
    --> i j : ℕ  ⊢ (long)
    split_ifs <;> simp only [map_zero,inner_zero_left,inner_zero_right,add_zero]; /-> h✝¹ : i < mb;  h✝ : ¬j < mb  ⊢ ⟪lc nb (CW (j - mb)) bQ, lc nb (CU i) bH⟫ = ⟪lc nb (CU i) bH, lc nb (CW (j - mb)) bQ⟫ -/ exact real_inner_comm ..
  have g (y) : ‖lc mm y w‖^2≤qf mm Gm y := by
    rw [g,qa,qi,qi,lcm',real_inner_self_eq_norm_sq,le_add_iff_nonneg_right,ipd]; refine integral_nonneg fun x => ?_
    --> x : Space  ⊢ 0 x ≤ ⟪(lc mm y u).v x, (XM (lc mm y u)).v x⟫
    rw [show (XM (lc mm y u)).v x=(wV x-vV x*vV x)•(lc mm y u).v x by simp [XM]; ring,real_inner_smul_right]
    --> ⊢ 0 x ≤ (wV x - vV x * vV x) * ⟪(lc mm y u).v x, (lc mm y u).v x⟫
    exact mul_nonneg (sub_nonneg.2 (v x)) real_inner_self_nonneg
  refine ⟨mm,fun k => lc mm (ZZ s k) w,(sum_le_sum fun k _ => g _).trans_eq (by simp only [cost,qf]; ring),fun f G L => ?_⟩
  --> f : DS;  G : Fin 3 → DS;  L : Lan f G
  --> ⊢ (rho - ↑s * 0.21) * ‖f‖ ^ 2 - ss mm (fun k => lc mm (ZZ s k) w) f ≤ tau * TT G - QQ (fun x => vV x + (sV x + tV x)) f
  have a := stage2 (m:=mb) (u:=uF) (h:=hF) (potT vn vc vP) STt (fun x => by simp only [pot,sc,tc,ga]; positivity) (fun k => Lap.lc bL nb (CU k)) (fun i => by unfold hF bH uF; rw [lcs,lcs,lcc,lcc,lcm']) c
    (by simpa only [de,oXe,oA,hA,mAe,lcl,lcr,lca,lcc,lcm',uF,hF,Nat.cast_ite,Nat.cast_one,Nat.cast_zero] using P) L
  --> a : ss mb (fun i => hF i + lc mc (fun k => ⟪xF k, uF i⟫) xF) f - ss mc xF f + rho * ‖f‖ ^ 2 ≤ tau * TT G - QQ (pot vn vc vP) f - QQ (fun x => sV x + tV x) f
  have b := stage3 (D:=DM) (K:=KK) (Z:=ZZ s) (by positivity : (0:ℝ)≤ s*0.21) g (Q s hs) f
  --> b : 0 ≤ (qf mm DM fun i => ⟪w i, f⟫) + ss mm (fun k => lc mm (ZZ s k) w) f + ↑s * 0.21 * ‖f‖ ^ 2
  have e : qf mm DM (fun i => ⟪w i,f⟫)=ss mb (fun i => hF i+lc mc (fun k => ⟪xF k,uF i⟫) xF) f-ss mc xF f := by
    unfold DM; rw [qs,qz,qz]; refine congrArg₂ _ (sum_congr rfl fun k h => ?_) (sum_congr rfl fun k h => ?_) <;> rw [mem_range] at h <;> congr 1
    --> k : ℕ;  h : k < mb
    --> ⊢ ∑ i ∈ range mm, EM k i * ⟪w i, f⟫ = ⟪(fun i => hF i + lc mc (fun k => ⟪xF k, uF i⟫) xF) k, f⟫
    · rw [mm,sum_range_add,inner_add_left,← lcl]; congr 1
      --> ⊢ ∑ x ∈ range mb, EM k x * ⟪w x, f⟫ = ⟪hF k, f⟫
      · rw [sum_eq_single_of_mem k (mem_range.2 h) fun i a b => by simp [EM,de,mem_range.1 a,b.symm]]; /-> ⊢ EM k k * ⟪w k, f⟫ = ⟪hF k, f⟫ -/ simp [EM,de,w,h]
      --> ⊢ ∑ x ∈ range mc, EM k (mb + x) * ⟪w (mb + x), f⟫ = ∑ i ∈ range mc, ⟪xF i, uF k⟫ * ⟪xF i, f⟫
      · simp [EM,w,oXe]
    --> k : ℕ;  h : k < mc  ⊢ ∑ i ∈ range mm, de (mb + k) i * ⟪w i, f⟫ = ⟪xF k, f⟫
    · simp [de,mm,h,w]
  rw [Qa (potT ..) STt]; /-> ⊢ … ≤ tau * TT G - (QQ (pot vn vc vP) f + QQ (fun x => sV x + tV x) f) -/ linarith
lemma final (F : Facts) {a b : ℝ} (ha : a≤lowerN) (hb : upper<b) (z : lowerN≤-7) : Claim a ∧ ¬Claim b := by
  have L (up : Fin 59) (E) (m : E∈ES 58 up fun X => coulomb nuclei X+en) : lowerN+6.09-0.21*up.1≤E :=
    le_trans (by rw [lowerN]; linarith) (lower (ρ:=rho) (C:=cost 1) (D:=cost 0) (τ:=tau) NR ((potT vn vc vP).add STt) (by norm_num) (by norm_num [tau]) (by simpa using st3 F 1 (by omega)) (by simpa using st3 F 0 (by omega)) (pointwise F) up (by rw [lowerN] at z; linarith) m)
  refine ⟨le_ciInf fun up => ?_,not_le.2 ((ciInf_le (Finite.bddBelow_range _) (⟨29,by omega⟩ : Fin 59)).trans_lt ?_)⟩ <;> rw [eif,nuce]
  --> up : Fin 59  ⊢ a ≤ sInf (ES 58 ↑up fun X => coulomb nuclei X + en) + 0.21 * (↑↑up - ↑58 / 2)
  · have := Real.le_sInf (L up) (by linarith [up.1.cast_nonneg (α:=ℝ)]); push_cast; /-> this : lowerN + 6.09 - 0.21 * ↑↑up ≤ sInf (ES 58 ↑up fun X => coulomb nuclei X + en)  ⊢ a ≤ sInf (ES 58 ↑up fun X => coulomb nuclei X + en) + 0.21 * (↑↑up - 58 / 2) -/ linarith
  --> ⊢ sInf (ES 58 ↑⟨29, ⋯⟩ fun X => coulomb nuclei X + en) + 0.21 * (↑↑⟨29, ⋯⟩ - ↑58 / 2) < b
  · have := upperB F.2.2.2.2.2.2.2.2.1 ⟨_,L ⟨29,by omega⟩⟩; push_cast; /-> this : sInf (ES 58 29 fun X => coulomb nuclei X + en) ≤ upper  ⊢ sInf (ES 58 29 fun X => coulomb nuclei X + en) + 0.21 * (29 - 58 / 2) < b -/ linarith
theorem main : Facts → Claim (-429.3676) ∧ ¬Claim (-384.1389) := fun F =>
  have h := F.2.2.2.2.2.2.2.2.2.1
  final F (by linarith [h.1]) (by linarith [h.2.1]) (by linarith [h.2.2])
```
